# The maximum energy of BeHeH⁺ along a dilation: bounds proved in Lean

## Problem

I want rigorous lower and upper bounds on the maximum of E(t) over 0.83 ≤ t ≤ 1.2, in hartree, where E(t) is the ground-state energy of BeHeH⁺ (6 electrons). The nuclei are at t times the positions that the Lean file below lists in bohr. The Hamiltonian is the nonrelativistic Coulomb one, with point nuclei clamped at each geometry, and the energy includes their repulsion.

## Result

The exact value is between -18.04129 and -17.808499. The bounds differ by 1.3% of the size of the lower one.

## The claim in Lean 4

```lean
import Mathlib

open MeasureTheory

abbrev Space := EuclideanSpace ℝ (Fin 3)

/-- `N` quantum particles: their masses, their potential energy, and a condition on their wave function. -/
structure Particles (N : ℕ) where
  mass : Fin N → ℝ
  potential : (Fin N → Space) → ℝ
  Allowed : ((Fin N → Space) → ℝ) → Prop

def Particles.IsState {N : ℕ} (S : Particles N) (ψ : (Fin N → Space) → ℝ) : Prop :=
  ContDiff ℝ (⊤ : ℕ∞) ψ ∧ HasCompactSupport ψ ∧ S.Allowed ψ ∧ ∫ x, ψ x ^ 2 = 1

noncomputable def kinetic {N : ℕ} (mass : Fin N → ℝ) (ψ : (Fin N → Space) → ℝ)
    (x : Fin N → Space) : ℝ :=
  ∑ i, ∑ k, fderiv ℝ ψ x (Pi.single i (EuclideanSpace.single k 1)) ^ 2 / (2 * mass i)

noncomputable def Particles.energy {N : ℕ} (S : Particles N) (ψ : (Fin N → Space) → ℝ) : ℝ :=
  ∫ x, (kinetic S.mass ψ x + S.potential x * ψ x ^ 2)

noncomputable def Particles.groundEnergy {N : ℕ} (S : Particles N) : ℝ :=
  sInf (S.energy '' {ψ | S.IsState ψ})

/-- The Pauli principle for electrons, of which the first `up` have spin up and the rest spin down. -/
def Pauli {N : ℕ} (up : ℕ) (ψ : (Fin N → Space) → ℝ) : Prop :=
  ∀ i j : Fin N, i ≠ j → (i.val < up ↔ j.val < up) → ∀ x, ψ (x ∘ Equiv.swap i j) = -ψ x

/-- The Coulomb energy of electrons at `x`, among nuclei given as (charge, position). -/
noncomputable def coulomb {N : ℕ} (nuclei : List (ℝ × Space)) (x : Fin N → Space) : ℝ :=
  ∑ i, ((∑ j ∈ Finset.Iio i, 1 / ‖x i - x j‖) - (nuclei.map fun n => n.1 / ‖x i - n.2‖).sum)

/-- The Coulomb repulsion of the nuclei, with each pair counted once. -/
noncomputable def nuclearRepulsion : List (ℝ × Space) → ℝ
  | [] => 0
  | n :: rest => (rest.map fun m => n.1 * m.1 / ‖n.2 - m.2‖).sum + nuclearRepulsion rest

/-- `N` electrons, `up` of them with spin up, among fixed nuclei. -/
noncomputable def molecule (N up : ℕ) (nuclei : List (ℝ × Space)) : Particles N where
  mass _ := 1
  potential x := coulomb nuclei x + nuclearRepulsion nuclei
  Allowed := Pauli up

/-- The same particles, with a further condition on their wave function. -/
def Particles.restrict {N : ℕ} (S : Particles N) (P : ((Fin N → Space) → ℝ) → Prop) : Particles N :=
  { S with Allowed := fun ψ => S.Allowed ψ ∧ P ψ }

/-- The same particles, with `V` added to their potential energy. -/
def Particles.perturb {N : ℕ} (S : Particles N) (V : (Fin N → Space) → ℝ) : Particles N :=
  { S with potential := fun x => S.potential x + V x }

/-- The energy levels, by the min-max principle. They are counted from 0, with multiplicity. -/
noncomputable def Particles.level {N : ℕ} (S : Particles N) (k : ℕ) : ℝ :=
  sInf {E | ∃ ψ : Fin (k + 1) → (Fin N → Space) → ℝ, ∀ c : Fin (k + 1) → ℝ, ∑ a, c a ^ 2 = 1 →
    S.IsState (∑ a, c a • ψ a) ∧ S.energy (∑ a, c a • ψ a) ≤ E}

noncomputable def mean {N : ℕ} (f ψ : (Fin N → Space) → ℝ) : ℝ :=
  ∫ x, f x * ψ x ^ 2

/-- The value of `A` in the ground state, or its least value if there are several: the lower limit of
`A ψ` as the energy of `ψ` tends to the lowest. -/
noncomputable def Particles.groundValue {N : ℕ} (S : Particles N) (A : ((Fin N → Space) → ℝ) → ℝ) : ℝ :=
  sSup {a | ∃ ε > 0, ∀ ψ, S.IsState ψ → S.energy ψ ≤ S.groundEnergy + ε → a ≤ A ψ}

/-- The nuclei, with their positions multiplied by `t`. -/
noncomputable def dilated (t : ℝ) (nuclei : List (ℝ × Space)) : List (ℝ × Space) :=
  nuclei.map fun n => (n.1, t • n.2)

noncomputable def nuclei : List (ℝ × Space) :=
  [(4, !₂[-0.492, 0.048, 0]), (1, !₂[-2.955, -0.105, 0]), (2, !₂[2.462, -0.044, 0])]

noncomputable def curve (t : ℝ) : ℝ :=
  (molecule 6 3 (dilated t nuclei)).groundEnergy

noncomputable def quantity : ℝ :=
  sSup (curve '' Set.Icc 0.83 1.2)

def Claim (bound : ℝ) : Prop :=
  bound ≤ quantity
```

## Numerical facts

These assertions were checked in ball arithmetic. The proof assumes them, as the proposition `Facts` about exact real numbers, with their definitions in the namespace `Numerics`. A body of `...` stands for an array in the certificate.

```python
# Left out here: 66 repetitive lines, which define qm_gauss_derivative, qm_gauss_coefficient, qm_boys_down, qm_hermite_coulomb, qm_expansion, qm_product, qm_overlap, qm_slopes, qm_triple, prim, ta, tb and more.

assert all((ta(tri(i,j))==i and tb(tri(i,j))==j) or (ta(tri(i,j))==j and tb(tri(i,j))==i) for i in range(84) for j in range(84))
sp2 = sqrt(pi)/2
def fb0(x: Real) -> Real:
    r = sqrt(max(x,0.01))
    return sp2*erf(r)/r if 0.0101<x else boys(0,x)
def fb1(x: Real) -> Real:
    return (fb0(x)-exp(-x))/(2*x) if 0.0101<x else boys(1,x)
def ex(i: Nat) -> Real:
    return max(prim(i,3),0.01)
def pp(i: Nat, j: Nat) -> Real:
    return ex(i)+ex(j)
def mu(i: Nat, j: Nat) -> Real:
    return ex(i)*ex(j)/pp(i,j)
def md(i: Nat, j: Nat) -> Real:
    return mu(i,j)*sum((prim(i,k)-prim(j,k))**2 for k in range(3))
def Kf(i: Nat, j: Nat) -> Real:
    return prod(exp(-mu(i,j)*(prim(i,k)-prim(j,k))**2) for k in range(3))
def pc(i: Nat, j: Nat, k: Nat) -> Real:
    return (ex(i)*prim(i,k)+ex(j)*prim(j,k))/pp(i,j)
def rr(i: Nat, j: Nat, x: Real, y: Real, z: Real) -> Real:
    return (pc(i,j,0)-x)**2+(pc(i,j,1)-y)**2+(pc(i,j,2)-z)**2
def iS(i: Nat, j: Nat) -> Real:
    return Kf(i,j)*sqrt(pi/pp(i,j))**3
def iT(i: Nat, j: Nat) -> Real:
    return iS(i,j)*mu(i,j)*(3-2*md(i,j))
def iTT(i: Nat, j: Nat) -> Real:
    return iS(i,j)*mu(i,j)**2*(15-20*md(i,j)+4*md(i,j)**2)
def iV(i: Nat, j: Nat, x: Real, y: Real, z: Real) -> Real:
    return Kf(i,j)*(2*pi/pp(i,j))*fb0(pp(i,j)*rr(i,j,x,y,z))
def iTV(i: Nat, j: Nat, x: Real, y: Real, z: Real) -> Real:
    s = pp(i,j)*rr(i,j,x,y,z)
    f = fb1(s)
    return Kf(i,j)*(2*pi/pp(i,j))*(mu(i,j)*(3-2*md(i,j))*(2*s*f+exp(-s))+ex(j)**2/pp(i,j)*exp(-s)-4*ex(j)*mu(i,j)*f*((prim(j,0)-prim(i,0))*(pc(i,j,0)-x)+(prim(j,1)-prim(i,1))*(pc(i,j,1)-y)+(prim(j,2)-prim(i,2))*(pc(i,j,2)-z)))
def iVV(i: Nat, j: Nat, x: Real, y: Real, z: Real) -> Real:
    s = pp(i,j)*rr(i,j,x,y,z)
    return iS(i,j)*2*pp(i,j)*exp(-s)*boys(0,-s)
def iG(i: Nat, j: Nat, e: Real, x: Real, y: Real, z: Real) -> Real:
    return Kf(i,j)*sqrt(pi/(pp(i,j)+e))**3*exp(-(pp(i,j)*e/(pp(i,j)+e))*rr(i,j,x,y,z))
def pdat(i: Nat, j: Nat, k: Nat) -> Real:
    return pp(i,j) if k==3 else Kf(i,j) if k==4 else pc(i,j,k)
def kerC(s: Real, m: Real, r: Real) -> Real:
    return 2*pi**2*sqrt(pi/s)/m*fb0(m/s*r)
def kerG(s: Real, m: Real, r: Real, e: Real) -> Real:
    u = m/s
    return sqrt(pi/s)**3*(sqrt(pi/(u+e))**3*exp(-(u*e/(u+e))*r))

def hid(i: Nat) -> Nat: ...
def fpar(i: Nat) -> Nat: ...
def hsg(p: Nat, i: Nat) -> Real: ...
def HW(c: Nat, a: Nat, i: Nat) -> Real: ...
def Cf(a: Nat, i: Nat) -> Real: ...
def MH(c: Nat, a: Nat, b: Nat) -> Real: ...
def ZN(c: Nat, a: Nat, b: Nat) -> Real: ...
def hone(a: Nat, b: Nat) -> Real: ...
def RP(c: Nat, k: Nat) -> Real: ...
def RN(c: Nat, k: Nat) -> Real:
    return (-0.492 if c==0 else -2.955 if c==1 else 2.462) if k==0 else (0.048 if c==0 else -0.105 if c==1 else -0.044) if k==1 else 0
def dN(t: Real, a: Nat, b: Nat) -> Real:
    return sqrt(sum((t*RN(a,k)-t*RN(b,k))**2 for k in range(3)))
def nrep(t: Real) -> Real:
    return 4/dN(t,0,1)+8/dN(t,0,2)+2/dN(t,1,2)
@table(4,438,1536)
def WW(c: Nat, a: Nat, i: Nat) -> Real:
    return hsg(fpar(a)%2,i)*HW(c,a,hid(i))
def FF(a: Nat, i: Nat) -> Real:
    return WW(3,a,i)
def nh(p: Nat) -> Nat: ...
def hr(k: Nat, h: Nat) -> Nat: ...
def MM(c: Nat, a: Nat, b: Nat) -> Real:
    return MH(c,max(a,b),min(a,b))
@table(1536,1536)
def tS(i: Nat, j: Nat) -> Real:
    return iS(i,j)
@table(2,1536,nh(0))
def fSF(p: Nat, i: Nat, h: Nat) -> Real:
    return hsg(p,hr(0,h))*tS(i,hr(0,h))+(0 if hr(0,h)==hr(1,h) else hsg(p,hr(1,h))*tS(i,hr(1,h)))
@table(438,1536)
def SF(b: Nat, i: Nat) -> Real:
    p = fpar(b)%2
    return sum(HW(3,b,h)*fSF(p,i,h) for h in range(nh(p)))
@table(438,438)
def FSF(a: Nat, b: Nat) -> Real:
    return sum(FF(a,i)*SF(b,i) for i in range(1536))
@table(3,1536,1536)
def B1(c: Nat, i: Nat, j: Nat) -> Real:
    return iT(i,j)-7*iV(i,j,0.83*RN(c,0),0.83*RN(c,1),0.83*RN(c,2))+tS(i,j)/2 if j<=i else 0
@table(3,1536,1536)
def B2(c: Nat, i: Nat, j: Nat) -> Real:
    x = 0.83*RN(c,0)
    y = 0.83*RN(c,1)
    z = 0.83*RN(c,2)
    return iTT(i,j)-7*(iTV(i,j,x,y,z)+iTV(j,i,x,y,z))+49*iVV(i,j,x,y,z)+1.03*B1(c,i,j)-tS(i,j)/4 if j<=i else 0
@table(3,2,1536,nh(0))
def fBF(c: Nat, p: Nat, i: Nat, h: Nat) -> Real:
    return hsg(p,hr(0,h))*(B1(c,i,hr(0,h)) if hr(0,h)<=i else B1(c,hr(0,h),i))+(0 if hr(0,h)==hr(1,h) else hsg(p,hr(1,h))*(B1(c,i,hr(1,h)) if hr(1,h)<=i else B1(c,hr(1,h),i)))
@table(3,438,1536)
def BF(c: Nat, b: Nat, i: Nat) -> Real:
    p = fpar(b)%2
    return sum(HW(3,b,h)*fBF(c,p,i,h) for h in range(nh(p)))
@table(3,2,1536,nh(0))
def fBW(c: Nat, p: Nat, i: Nat, h: Nat) -> Real:
    return hsg(p,hr(0,h))*(B2(c,i,hr(0,h)) if hr(0,h)<=i else B2(c,hr(0,h),i))+(0 if hr(0,h)==hr(1,h) else hsg(p,hr(1,h))*(B2(c,i,hr(1,h)) if hr(1,h)<=i else B2(c,hr(1,h),i)))
@table(3,438,1536)
def BW(c: Nat, b: Nat, i: Nat) -> Real:
    p = fpar(b)%2
    return sum(HW(c,b,h)*fBW(c,p,i,h) for h in range(nh(p)))
@table(3,438,438)
def WBF(c: Nat, a: Nat, b: Nat) -> Real:
    return sum(WW(c,a,i)*BF(c,b,i) for i in range(1536))
@table(3,438,438)
def GA(c: Nat, a: Nat, b: Nat) -> Real:
    return (sum(WW(c,a,i)*BW(c,b,i) for i in range(1536))-WBF(c,a,b)-WBF(c,b,a)+FSF(a,b))/0.03
@table(3,1536,1536)
def tG(c: Nat, i: Nat, j: Nat) -> Real:
    return iG(i,j,-0.0125,RP(c,0),RP(c,1),RP(c,2))
@table(3,2,1536,nh(0))
def fGF(c: Nat, p: Nat, i: Nat, h: Nat) -> Real:
    return hsg(p,hr(0,h))*tG(c,i,hr(0,h))+(0 if hr(0,h)==hr(1,h) else hsg(p,hr(1,h))*tG(c,i,hr(1,h)))
@table(3,438,1536)
def GF(c: Nat, b: Nat, i: Nat) -> Real:
    p = fpar(b)%2
    return sum(HW(3,b,h)*fGF(c,p,i,h) for h in range(nh(p)))
@table(3,438,438)
def GB(c: Nat, a: Nat, b: Nat) -> Real:
    return sum(FF(a,i)*GF(c,b,i) for i in range(1536))
@table(3,438,438)
def GAM(c: Nat, j: Nat, k: Nat) -> Real:
    return sum(GA(c,j,l)*MM(c,k,l) for l in range(438))
@table(3,438,438)
def GBM(c: Nat, j: Nat, k: Nat) -> Real:
    return sum(GB(c,j,l)*MM(c+3,k,l) for l in range(438))
@table(3,91,438)
def GZ(c: Nat, b: Nat, i: Nat) -> Real:
    return sum(ZN(c,b,j)*GA(c,i,j) for j in range(438))
assert all(psd(438,lambda i,j: GA(c,i,j)-sum(GA(c,i,k)*GAM(c,j,k) for k in range(438))-(0.000000000001 if i==j else 0)) for c in range(3))
assert all(psd(438,lambda i,j: GB(c,i,j)-sum(GB(c,i,k)*GBM(c,j,k) for k in range(438))-(0.000000000001 if i==j else 0)) for c in range(3))
assert all(psd(91,lambda a,b: -sum(ZN(c,a,i)*GZ(c,b,i) for i in range(438))-(0.000000000001 if a==b else 0)) for c in range(3))
assert psd(438,lambda i,j: 4/7*MM(0,i,j)+1/7*MM(1,i,j)+2/7*MM(2,i,j)+0.452*(MM(3,i,j)+MM(4,i,j)+MM(5,i,j))-((hone(i,j) if j<84 else 0) if i<84 else 0))
assert psd(168,lambda p,q: (real(1) if p==q else 0)-(real(1) if p%2==q%2 else 0)*FSF(p//2,q//2))
assert all(FF(a,i)==(Cf(a,i) if i<84 else 0) for a in range(84) for i in range(1536))
assert all(all(hid(j)<nh(p) or hsg(p,j)==0 for j in range(1536)) and all(hr(0,h)<1536 and hr(1,h)<1536 and hid(hr(0,h))==h and hid(hr(1,h))==h and all(not hid(j)==h or j==hr(0,h) or j==hr(1,h) for j in range(1536)) for h in range(nh(p))) for p in range(2))

def nG(t: Nat, p: Nat, q: Nat, k: Nat) -> Nat: ...
@table(3,84,84,100)
def LG(t: Nat, p: Nat, q: Nat, k: Nat) -> Real:
    return (real(nG(t,p,q,k))-134217728)/8388608
def LQ(p: Nat, q: Nat, k: Nat) -> Real:
    return LG(2,p,q,k)
@table(3,84,84)
def sG(t: Nat, p: Nat, q: Nat) -> Nat:
    return sum(nG(t,p,q,k) for k in range(100))
def ZF(t: Nat, p: Nat, q: Nat, r: Nat, s: Nat) -> Real:
    return real(sum(nG(t,p,q,k)*nG(t,r,s,k) for k in range(100))+1801439850948198400)-real(134217728*(sG(t,p,q)+sG(t,r,s)))
def lc(k: Nat) -> Real: ...
def ZG(t: Nat, p: Nat, q: Nat, r: Nat, s: Nat) -> Real:
    return sum(LG(t,p,q,k)*LG(t,r,s,k) for k in range(100))
def ZQ(p: Nat, q: Nat, r: Nat, s: Nat) -> Real:
    return sum(LQ(p,q,k)*LQ(r,s,k) for k in range(100))
def Y1(p: Nat, r: Nat) -> Real:
    return sum(ZG(0,p,q,r,q)+3*ZG(1,p,q,r,q)-2*ZQ(p,q,r,q)-2*ZQ(q,p,q,r)+ZQ(p,q,q,r)+ZQ(q,p,r,q) for q in range(84))+2*sum(lc(k)*LG(0,p,r,k) for k in range(100))
Y0 = sum(lc(k)**2 for k in range(100))+sum(4*ZQ(p,q,p,q)-2*ZQ(p,q,q,p) for p in range(84) for q in range(84))
def Y2(p: Nat, q: Nat, r: Nat, s: Nat) -> Real:
    return ZG(0,p,r,s,q)-ZG(1,p,r,s,q)-2*ZG(1,p,s,r,q)+ZQ(p,q,r,s)

def fa(k: Nat) -> Real: ...
def fw(k: Nat) -> Real: ...
def nuv() -> Real: ...
def lab(i: Nat) -> Nat: ...
def plc(i: Nat) -> Nat: ...
def bsz(b: Nat) -> Nat: ...
def bel(b: Nat, i: Nat) -> Nat: ...
def La0(p: Nat, q: Nat) -> Real:
    return hone(p,q)-Y1(p,q)+(nuv() if p==q else 0)
@table(84,84)
def La(p: Nat, q: Nat) -> Real:
    return (La0(p,q)+La0(q,p))/10
def grid(i: Nat) -> Real:
    return (real(i)/200000)**3+real(i-800000)/10
def Ulow(a: Real, s: Real) -> Real:
    return sum(fw(k)*exp(-abs(fa(k))*a)*(1-abs(fa(k))*s) for k in range(20))
def Uerr(a: Real, s: Real) -> Real:
    return sum(abs(fw(k))*exp(-abs(fa(k))*a)*(abs(fa(k))*s)**2 for k in range(20))
def cell(a: Real, b: Real) -> Real:
    u = min(Ulow(a**2,0),Ulow(a**2,b**2-a**2))-Uerr(a**2,b**2-a**2)
    return min(u,u*(1/b-0.226*exp(-0.0125*a**2)+0.005)-1)
Ufar = fw(0)-sum(abs(fw(k+1))*exp(-abs(fa(k+1))*1000000) for k in range(19))
assert all(0<cell(grid(i),grid(i+1)) for i in range(810000))
assert fa(0)==0 and 0<Ufar and 1<Ufar*(0.005-0.226*exp(-0.0125*1000000))
assert 0<=nuv() and psd(84,lambda p,q: La(p,q))
assert all(lab(i)<4 and plc(i)<bsz(lab(i)) and bel(lab(i),plc(i))==i for i in range(7056))
assert all(bel(b,j)<7056 and lab(bel(b,j))==b and plc(bel(b,j))==j for b in range(4) for j in range(bsz(b)))
def kerU(s: Real, m: Real, r: Real) -> Real:
    return sum(fw(k)*kerG(s,m,r,abs(fa(k))) for k in range(20))
@table(3570,5)
def PD(i: Nat, k: Nat) -> Real:
    return pdat(ta(i),tb(i),k)
@table(3570,3570)
def E0(i: Nat, j: Nat) -> Real:
    return PD(i,4)*PD(j,4)*kerU(PD(i,3)+PD(j,3),PD(i,3)*PD(j,3),(PD(i,0)-PD(j,0))**2+(PD(i,1)-PD(j,1))**2+(PD(i,2)-PD(j,2))**2) if j<=i else 0
@table(3570,84,84)
def E1(i: Nat, s: Nat, c: Nat) -> Real:
    return sum(Cf(s,d)*(E0(i,tri(c,d)) if tri(c,d)<=i else E0(tri(c,d),i)) for d in range(84))
@table(3570,3570)
def E2(i: Nat, j: Nat) -> Real:
    return sum(Cf(ta(j),c)*E1(i,tb(j),c) for c in range(84))
@table(3570,84,84)
def E3(j: Nat, q: Nat, a: Nat) -> Real:
    return sum(Cf(q,b)*E2(tri(a,b),j) for b in range(84))

def UU(i: Nat, j: Nat) -> Real:
    return sum(Cf(i//84,a)*E3(tri(i%84,j%84),j//84,a) for a in range(84))
def Y3(p: Nat, q: Nat, r: Nat, s: Nat) -> Real:
    return Y2(p,q,r,s)-(La(p,r) if q==s else 0)
def swp(i: Nat) -> Nat:
    return i%84*84+i//84
rt = sqrt(0.5)
@table(7056)
def tal(i: Nat) -> Real:
    return 1 if i==swp(i) else rt if swp(i)<i else -rt
@table(7056)
def tbe(i: Nat) -> Real:
    return 0 if i==swp(i) else rt
@table(3570,3570)
def E5(j: Nat, i: Nat) -> Real:
    return sum(Cf(ta(i),a)*E3(j,tb(i),a) for a in range(84))
def Ut(i: Nat, j: Nat) -> Real:
    return E5(tri(i%84,j%84),tri(i//84,j//84))
@table(7056,7056)
def Yt(i: Nat, j: Nat) -> Real:
    return (ZF(0,i//84,j//84,j%84,i%84)-ZF(1,i//84,j//84,j%84,i%84)-2*ZF(1,i//84,j%84,j//84,i%84)+ZF(2,i//84,i%84,j//84,j%84))/70368744177664-(La(i//84,j//84) if i%84==j%84 else 0)
def YY(i: Nat, j: Nat) -> Real:
    return Yt(i,j)+Yt(swp(i),swp(j))
def TU(i: Nat, j: Nat) -> Real:
    return tal(i)*(tal(j)*Ut(i,j)+tbe(j)*Ut(i,swp(j)))+tbe(i)*(tal(j)*Ut(swp(i),j)+tbe(j)*Ut(swp(i),swp(j)))
def TY(i: Nat, j: Nat) -> Real:
    return tal(i)*(tal(j)*YY(i,j)+tbe(j)*YY(i,swp(j)))+tbe(i)*(tal(j)*YY(swp(i),j)+tbe(j)*YY(swp(i),swp(j)))
def qz(k: Nat, lo: Nat, st: Nat, x: Real) -> Nat:
    return lo if k==0 else qz(k-1,lo if x<real(lo+st) else lo+st,st//2,x)
@table(7056,7056)
def qU(i: Nat, j: Nat) -> Nat:
    return qz(40,0,549755813888,TU(i,j)*1073741824+549755813888.5001)+(2048 if i==j else 0) if j<=i and lab(i)==lab(j) else 0
def RU(i: Nat, j: Nat) -> Real:
    return (real(qU(max(i,j),min(i,j)))-549755813888)/1073741824 if lab(i)==lab(j) else 0
assert show(sum((TU(i,j)+(real(1)/524288 if i==j else 0)-RU(i,j))**2 for i in range(7056) for j in range(7056)))<=(real(1)/524288)**2
@table(7056,7056)
def qY(i: Nat, j: Nat) -> Nat:
    return qz(40,0,549755813888,TY(i,j)*1073741824+549755813888.5001)+(2048 if i==j else 0) if j<=i and lab(i)==lab(j) else 0
def RY(i: Nat, j: Nat) -> Real:
    return (real(qY(max(i,j),min(i,j)))-549755813888)/1073741824 if lab(i)==lab(j) else 0
assert show(sum((TY(i,j)+(real(1)/524288 if i==j else 0)-RY(i,j))**2 for i in range(7056) for j in range(7056)))<=(real(1)/524288)**2
def mlo(a: Nat, b: Nat) -> Nat:
    return a%1048576*(b%1048576)+(a%1048576*(b//1048576)+a//1048576*(b%1048576))%1048576*1048576
def mhi(a: Nat, b: Nat) -> Nat:
    return a//1048576*(b//1048576)+(a%1048576*(b//1048576)+a//1048576*(b%1048576))//1048576
def limb(z: Nat, a: Nat, b: Nat) -> Nat:
    return a%2147483648 if z==0 else (a//2147483648+512*b)%2147483648 if z==1 else (a//2147483648+512*b)//2147483648
@table(bsz(0),bsz(0))
def nU0(i: Nat, j: Nat) -> Nat:
    return qU(max(bel(0,i),bel(0,j)),min(bel(0,i),bel(0,j)))
@table(bsz(0))
def sU0(i: Nat) -> Real:
    return sum(real(nU0(i,k)) for k in range(bsz(0)))
@table(bsz(0),bsz(0))
def nY0(i: Nat, j: Nat) -> Nat:
    return qY(max(bel(0,i),bel(0,j)),min(bel(0,i),bel(0,j)))
@table(bsz(0))
def sY0(i: Nat) -> Real:
    return sum(real(nY0(i,k)) for k in range(bsz(0)))
@table(2,bsz(0),bsz(0))
def nP0(z: Nat, j: Nat, k: Nat) -> Nat:
    return sum(mlo(nU0(j,l),nY0(k,l)) for l in range(bsz(0))) if z==0 else sum(mhi(nU0(j,l),nY0(k,l)) for l in range(bsz(0)))
@table(3,bsz(0),bsz(0))
def nL0(z: Nat, j: Nat, k: Nat) -> Nat:
    return limb(z,nP0(0,j,k),nP0(1,j,k))
@table(bsz(0))
def sP0(j: Nat) -> Real:
    return sum(real(nP0(0,j,k))+1099511627776*real(nP0(1,j,k)) for k in range(bsz(0)))
@table(bsz(0))
def sW0(i: Nat) -> Real:
    return sum((real(nU0(i,k))-549755813888)*sY0(k) for k in range(bsz(0)))
def dL0(z: Nat, i: Nat, j: Nat) -> Real:
    return real(sum(nU0(i,k)%1048576*nL0(z,j,k) for k in range(bsz(0))))+1048576*real(sum(nU0(i,k)//1048576*nL0(z,j,k) for k in range(bsz(0))))
def tp0(i: Nat, j: Nat) -> Real:
    return (dL0(0,i,j)+2147483648*(dL0(1,i,j)+2147483648*dL0(2,i,j))-549755813888*(sP0(j)+sW0(i)+(sU0(j)-real(bsz(0))*549755813888)*(sU0(i)-real(bsz(0))*549755813888)))/real(1073741824)**3
assert psd(bsz(0),lambda i,j: 0 if i<j else (real(1) if i==j else 2)*(RU(bel(0,i),bel(0,j))-tp0(i,j)-(0.000000000001 if i==j else 0)))
# Left out here: 87 repetitive lines, which define nU1, sU1, nY1, sY1, nP1, nL1, sP1, sW1, dL1, tp1, nU2, sU2 and more.

cst = nrep(0.83)-0.753-0.452*sum(exp(-0.0125*sum((RP(a,k)-RP(b,k))**2 for k in range(3))) for a in range(3) for b in range(3))

def ut(g: Nat) -> Real: ...
def ue(g: Nat) -> Real: ...
def uC(g: Nat, i: Nat, p: Nat) -> Real: ...
def uD(g: Nat) -> Nat: ...
def ul(g: Nat, k: Nat, i: Nat) -> Nat: ...
def uv(g: Nat, k: Nat) -> Real: ...
@table(6,70,70)
def uS(g: Nat, p: Nat, q: Nat) -> Real:
    return iS(1536+70*g+p,1536+70*g+q)
@table(6,26,26)
def uW(g: Nat, i: Nat, j: Nat) -> Real:
    return sum(uC(g,j,p)*sum(uS(g,p,q)*uC(g,i,q) for q in range(70)) for p in range(70))-sum(uW(g,k,j)*uW(g,k,i)/uW(g,k,k) for k in range(i))
@table(6,26,70)
def uU(g: Nat, i: Nat, p: Nat) -> Real:
    return (uC(g,i,p)-sum(uW(g,k,i)/sqrt(uW(g,k,k))*uU(g,k,p) for k in range(i)))/sqrt(uW(g,i,i))
assert all(0<ut(g) and 0<ue(g) and all(0<uW(g,i,i) for i in range(26)) for g in range(6))
assert all(all(ul(g,k,i)<52 and all(ul(g,k,j)<ul(g,k,i) for j in range(i)) for i in range(6)) and sum(1 if ul(g,k,i)%2==0 else 0 for i in range(6))==3 and sum(1 if ul(g,k,i)%2==1 else 0 for i in range(6))==3 for g in range(6) for k in range(uD(g)))
@table(6,4000,85)
def uo(g: Nat, k: Nat, p: Nat) -> Nat:
    return sum(1 if ul(g,k,i)==p else 0 for i in range(6))
@table(6,4000,52)
def uph(g: Nat, k: Nat, p: Nat) -> Real:
    return prod(-1 if ul(g,k,i)<p else 1 for i in range(6))
def umiss(g: Nat, k: Nat, l: Nat) -> Nat:
    return sum(1 if uo(g,l,ul(g,k,i))==0 else 0 for i in range(6))
def usub(g: Nat, k: Nat, l: Nat, p: Nat, r: Nat, q: Nat, s: Nat) -> Nat:
    return sum(0 if ul(g,k,i)==p or ul(g,k,i)==r or not (uo(g,l,ul(g,k,i))==0 or ul(g,k,i)==q or ul(g,k,i)==s) else 1 for i in range(6))
def d1(g: Nat, k: Nat, l: Nat, p: Nat, q: Nat) -> Real:
    return uph(g,k,p)*uph(g,l,q) if usub(g,k,l,p,p,q,q)==0 and usub(g,l,k,q,q,p,p)==0 else 0
def uV(g: Nat, p: Nat, q: Nat, c: Nat) -> Real:
    return iV(1536+70*g+p,1536+70*g+q,ut(g)*RN(c,0),ut(g)*RN(c,1),ut(g)*RN(c,2))
@table(6,2,70,70)
def uh0(g: Nat, z: Nat, p: Nat, q: Nat) -> Real:
    return iT(1536+70*g+p,1536+70*g+q)-real(z)*(4*uV(g,p,q,0)+uV(g,p,q,1)+2*uV(g,p,q,2))
@table(6,2,26,26)
def uh(g: Nat, z: Nat, i: Nat, j: Nat) -> Real:
    return sum(uU(g,i,p)*uh0(g,z,p,q)*uU(g,j,q) for p in range(70) for q in range(70))
def e1(g: Nat, z: Nat, k: Nat, l: Nat, p: Nat, q: Nat) -> Real:
    return (uh(g,z,p//2,q//2) if p%2==q%2 else 0)*d1(g,k,l,p,q)
@table(6)
def uN(g: Nat) -> Real:
    return sum(uv(g,k)*(real(1) if umiss(g,k,l)==0 and umiss(g,l,k)==0 else 0)*uv(g,l) for k in range(uD(g)) for l in range(uD(g)))
@table(6,2)
def u1(g: Nat, z: Nat) -> Real:
    return sum(uv(g,k)*(0 if 1<umiss(g,k,l) else sum(e1(g,z,k,l,ul(g,k,a),ul(g,l,b)) for a in range(6) for b in range(6)))*uv(g,l) for k in range(uD(g)) for l in range(uD(g)))
@table(6)
def u2(g: Nat) -> Real:
    @table(2485,5)
    def uPD(i: Nat, k: Nat) -> Real:
        return pdat(1536+70*g+ta(i),1536+70*g+tb(i),k)
    @table(2485,2485)
    def uE0(i: Nat, j: Nat) -> Real:
        return uPD(i,4)*uPD(j,4)*kerC(uPD(i,3)+uPD(j,3),uPD(i,3)*uPD(j,3),(uPD(i,0)-uPD(j,0))**2+(uPD(i,1)-uPD(j,1))**2+(uPD(i,2)-uPD(j,2))**2) if j<=i else 0
    @table(2485,26,70)
    def uE1(i: Nat, s: Nat, c: Nat) -> Real:
        return sum(uU(g,s,d)*(uE0(i,tri(c,d)) if tri(c,d)<=i else uE0(tri(c,d),i)) for d in range(70))
    @table(2485,351)
    def uE2(i: Nat, j: Nat) -> Real:
        return sum(uU(g,ta(j),c)*uE1(i,tb(j),c) for c in range(70))
    @table(351,26,70)
    def uE3(j: Nat, q: Nat, a: Nat) -> Real:
        return sum(uU(g,q,b)*uE2(tri(a,b),j) for b in range(70))
    
    @table(351,26,26)
    def uE4(j: Nat, p: Nat, q: Nat) -> Real:
        return sum(uU(g,p,a)*uE3(j,q,a) for a in range(70))
    def e2(k: Nat, l: Nat, p: Nat, q: Nat, r: Nat, s: Nat) -> Real:
        return uE4(tri(r//2,s//2),p//2,q//2)*((uph(g,k,p)*uph(g,k,r)*(-1 if p<r else 1))*(uph(g,l,q)*uph(g,l,s)*(-1 if q<s else 1))) if (p%2==q%2 and r%2==s%2) and (not r==p and not s==q and usub(g,k,l,p,r,q,s)==0 and usub(g,l,k,q,s,p,r)==0) else 0
    return sum(uv(g,k)*(0 if 2<umiss(g,k,l) else sum(e2(k,l,ul(g,k,a),ul(g,l,b),ul(g,k,c),ul(g,l,d)) for a in range(6) for b in range(6) for c in range(6) for d in range(6)))*uv(g,l) for k in range(uD(g)) for l in range(uD(g)))
def uE(g: Nat, u: Real) -> Real:
    return u**2*u1(g,0)+u*(nrep(ut(g))*uN(g)+u1(g,1)+u2(g)/2-u1(g,0))
assert all(0<=u1(g,0) and show(uE(g,ut(g)/ue(g)))< -17.8085*uN(g) and show(uE(g,ut(g)/ue(g+1)))< -17.8085*uN(g) for g in range(6))
assert ue(0)<0.83 and 1.2<=ue(6)

assert -18.04129<=show(cst-3.18-Y0-6*nuv())
```

## Proof

Comments that start with `-->` or `/->` are Lean's own output: what is new in the first goal and its hypotheses before the next tactic, apart from very long entries. In them, … is a subterm that hasn't changed since that goal or hypothesis was last shown.

```lean
-- Left out here: 1407 repetitive declarations (Config, unit, unitOf, …, Facts).
section
open MeasureTheory QM Numerics Finset Real
noncomputable section
lemma fb0_eq (x) : fb0 x=boys 0 x := by
  simp only [fb0]; split_ifs with h; swap; /-> h : ¬101e-4 < x  ⊢ boys 0 x = boys 0 x -/ rfl
  --> h : 101e-4 < x  ⊢ sp2 * erf √(max x 1e-2) / √(max x 1e-2) = boys 0 x
  have p : 0<x := by linarith
  have k := intervalIntegral.smul_integral_comp_mul_left (a:=0) (b:=1) (fun t : ℝ => exp (-t^2)) (√x)
  --> k : √x • ∫ (x_1 : ℝ) in 0..1, rexp (-(√x * x_1) ^ 2) = ∫ (x : ℝ) in √x * 0..√x * 1, rexp (-x ^ 2)
  simp only [mul_zero,mul_one,mul_pow,sq_sqrt p.le,smul_eq_mul] at k
  --> k : √x * ∫ (x_1 : ℝ) in 0..1, rexp (-(x * x_1 ^ 2)) = ∫ (x : ℝ) in 0..√x, rexp (-x ^ 2)
  rw [max_eq_left (by linarith),Numerics.erf,← k]
  --> ⊢ sp2 * (2 / √π * (√x * ∫ (x_1 : ℝ) in 0..1, rexp (-(x * x_1 ^ 2)))) / √x = boys 0 x
  simp only [boys,sp2,mul_zero,pow_zero,one_mul,neg_mul]; /-> ⊢ √π / 2 * … / √x = ∫ (t : ℝ) in 0..1, rexp (-(x * t ^ 2)) -/ field_simp
lemma fb1_eq (x) : fb1 x=boys 1 x := by
  simp only [fb1,fb0_eq]; split_ifs with h; swap; /-> h : ¬101e-4 < x  ⊢ boys 1 x = boys 1 x -/ rfl
  --> h : 101e-4 < x  ⊢ (boys 0 x - rexp (-x)) / (2 * x) = boys 1 x
  have := boys_succ 0 x
  --> this : (2 * ↑0 + 1) * boys 0 x = 2 * x * boys (0 + 1) x + rexp (-x)
  rw [div_eq_iff (by linarith)]; norm_num at this; /-> this : boys 0 x = 2 * x * boys 1 x + rexp (-x)  ⊢ boys 0 x - rexp (-x) = boys 1 x * (2 * x) -/ linarith
def cen (i : ℕ) : Space := !₂[prim i 0,prim i 1,prim i 2]
def ch (i : ℕ) : Space → ℝ := gto (ex i) (cen i) 0
def tch (i : ℕ) (x : Space) : ℝ := -lap (ch i) x/2
lemma ex_ge (i) : 0.01 ≤ ex i := le_max_right _ _
lemma ex_pos (i) : 0 < ex i := by linarith [ex_ge i]
lemma pp_pos (i j) : 0 < pp i j := add_pos (ex_pos i) (ex_pos j)
@[fun_prop] lemma ch_t (i) : Trial (ch i) := trial_gto (ex_pos i)
@[fun_prop] lemma tch_t (i) : Trial (tch i) := by
  have : Trial (lap (ch i)) := trial_lap_gto (ex_pos i)
  unfold tch; /-> ⊢ Trial fun x => -lap (ch i) x / 2 -/ fun_prop
def PC (i j : ℕ) := productCentre (ex i) (cen i) (ex j) (cen j)
lemma rr_eq (i j) (c : Space) : ‖PC i j-c‖^2 = rr i j (c 0) (c 1) (c 2) := by
  simp [EuclideanSpace.real_norm_sq_eq,Fin.sum_univ_three,PC,productCentre,cen,rr,pc,pp]
lemma ch_mul (i j x) : ch i x*ch j x = Kf i j*hermiteGauss (pp i j) 0 (PC i j-x) := by
  rw [ch,ch,gto_mul (pp_pos i j)]
  --> ⊢ (hermiteSum (ex i) (cen i) 0 (ex j) (cen j) 0 fun t => hermiteGauss (ex i + ex j) t (productCentre (ex i) (cen i) (ex j) (cen j) - x)) = …
  have : (![0,0,0] : Fin 3 → ℕ)=0 := by decide
  simp [hermiteSum,qm_product,qm_expansion,Kf,prod_range_succ,mu,pp,PC,cen,this,mul_assoc]
lemma iS_eq (i j) : ∫ x, ch i x*ch j x = iS i j := by
  rw [ch,ch,gto_overlap (pp_pos i j)]
  --> ⊢ ∏ k, qm_overlap (ex i) ((cen i).ofLp k) (0 k) (ex j) ((cen j).ofLp k) (0 k) = iS i j
  simp [qm_overlap,qm_product,qm_expansion,Kf,prod_range_succ,mu,pp,cen,iS,Fin.prod_univ_three,-sqrt_div',-sqrt_div]; ring
lemma hc0 (p X) : hermiteCoulomb 0 p 0 X = boys 0 (p*‖X‖^2) := by
  simp only [hermiteCoulomb,hermiteGauss_zero,boys]; congr 1; ext t; ring_nf
lemma iV_eq (i j) (c : Space) : ∫ x, 1/‖x-c‖*(ch i x*ch j x) = iV i j (c 0) (c 1) (c 2) := by
  simp only [ch_mul,mul_left_comm _ (Kf i j)]
  --> ⊢ ∫ (x : Space), Kf i j * (1 / ‖x - c‖ * hermiteGauss (pp i j) 0 (PC i j - x)) = …
  rw [integral_const_mul,hermiteGauss_coulomb (pp_pos i j),hc0,rr_eq,iV,fb0_eq]; /-> ⊢ Kf i j * (2 * π / pp i j * boys 0 (pp i j * rr i j (c.ofLp 0) (c.ofLp 1) (c.ofLp 2))) = Kf i j * (2 * π / pp i j) * boys 0 (pp i j * rr i j (c.ofLp 0) (c.ofLp 1) (c.ofLp 2)) -/ ring
def c2 (i : ℕ) (k : Fin 3) := gto (ex i) (cen i) (Function.update 0 k 2)
@[fun_prop] lemma c2_t (i k) : Trial (c2 i k) := trial_gto (ex_pos i)
lemma tch_int (j) {w : Space → ℝ} (hw : Weight w) : ∫ x, w x*tch j x = 3*ex j*(∫ x,w x*ch j x)-2*ex j^2*∑ k, ∫ x,w x*c2 j k x := by
  have this (x) : w x*tch j x = 3*ex j*(w x*ch j x)-2*ex j^2*∑ k,w x*c2 j k x := by
    simp [tch,ch,lap_gto,c2,Fin.sum_univ_three]; ring
  simp (disch := fun_prop) only [this,integral_sub,integral_const_mul,integral_finsetSum]
macro "gs" : tactic => `(tactic| (simp [hermiteSum,qm_overlap,qm_product,Kf,prod_range_succ,sum_range_succ,mu,md,pp,cen,iS,iT,iTT,Fin.prod_univ_three,Fin.sum_univ_three,-sqrt_div',-sqrt_div]; simp [qm_expansion,-sqrt_div',-sqrt_div]))
lemma iT_eq (i j) : ∫ x, tch i x*ch j x = iT i j := by
  have h : 0<ex i+ex j := pp_pos i j
  simp only [mul_comm (tch i _)]
  --> ⊢ ∫ (x : Space), ch j x * tch i x = iT i j
  rw [tch_int i (by fun_prop)]
  --> ⊢ (3 * ex i * ∫ (x : Space), ch j x * ch i x) - 2 * ex i ^ 2 * ∑ k, ∫ (x : Space), ch j x * c2 i k x = iT i j
  simp only [mul_comm (ch j _)]
  --> ⊢ (3 * ex i * ∫ (x : Space), ch i x * ch j x) - 2 * ex i ^ 2 * ∑ x, ∫ (x_1 : Space), c2 i x x_1 * ch j x_1 = iT i j
  simp only [ch,c2,gto_overlap h]
  --> ⊢ 3 * ex i * ∏ x, qm_overlap (ex i) ((cen i).ofLp x) (0 x) (ex j) ((cen j).ofLp x) (0 x) - 2 * ex i ^ 2 * ∑ x, ∏ x_1, qm_overlap (ex i) ((cen i).ofLp x_1) (Function.update 0 x 2 x_1) (ex j) ((cen j).ofLp x_1) (0 x_1) = iT i j
  gs; field_simp; /-> ⊢ ex i * (3 * (ex i + ex j) ^ 2 - ex i * (ex j ^ 2 * 2 * (prim j 0 - prim i 0) ^ 2 + (ex i + ex j) + (ex j ^ 2 * 2 * (prim j 1 - prim i 1) ^ 2 + (ex i + ex j)) + (ex j ^ 2 * 2 * (prim j 2 - prim i 2) ^ 2 + (ex i + ex j)))) = ex i * ex j * (3 * (ex i + ex j) - ex i * ex j * 2 * ((prim i 0 - prim j 0) ^ 2 + (prim i 1 - prim j 1) ^ 2 + (prim i 2 - prim j 2) ^ 2)) -/ ring
lemma iTT_eq (i j) : ∫ x, tch i x*tch j x = iTT i j := by
  have h : 0<ex i+ex j := pp_pos i j
  rw [tch_int j (by fun_prop),iT_eq]
  --> ⊢ 3 * ex j * iT i j - 2 * ex j ^ 2 * ∑ k, ∫ (x : Space), tch i x * c2 j k x = iTT i j
  simp only [mul_comm (tch i _)]
  --> ⊢ 3 * ex j * iT i j - 2 * ex j ^ 2 * ∑ x, ∫ (x_1 : Space), c2 j x x_1 * tch i x_1 = iTT i j
  simp (disch := fun_prop) only [tch_int]
  --> ⊢ 3 * ex j * iT i j - 2 * ex j ^ 2 * ∑ x, ((3 * ex i * ∫ (x_1 : Space), c2 j x x_1 * ch i x_1) - 2 * ex i ^ 2 * ∑ k, ∫ (x_1 : Space), c2 j x x_1 * c2 i k x_1) = iTT i j
  simp only [mul_comm (c2 j _ _)]
  --> ⊢ 3 * ex j * iT i j - 2 * ex j ^ 2 * ∑ x, ((3 * ex i * ∫ (x_1 : Space), ch i x_1 * c2 j x x_1) - 2 * ex i ^ 2 * ∑ x_1, ∫ (x_2 : Space), c2 i x_1 x_2 * c2 j x x_2) = iTT i j
  simp only [ch,c2,gto_overlap h]
  --> ⊢ 3 * ex j * iT i j - 2 * ex j ^ 2 * ∑ x, (3 * ex i * ∏ x_1, qm_overlap (ex i) ((cen i).ofLp x_1) (0 x_1) (ex j) ((cen j).ofLp x_1) (Function.update 0 x 2 x_1) - 2 * ex i ^ 2 * ∑ x_1, ∏ x_2, qm_overlap (ex i) ((cen i).ofLp x_2) (Function.update 0 x_1 2 x_2) (ex j) ((cen j).ofLp x_2) (Function.update 0 x 2 x_2)) = iTT i j
  gs; field_simp; ring
lemma iTV_eq (i j) (c : Space) : ∫ x, 1/‖x-c‖*(ch i x*tch j x) = iTV i j (c 0) (c 1) (c 2) := by
  have h : 0<ex i+ex j := pp_pos i j
  simp only [← mul_assoc]
  --> ⊢ ∫ (x : Space), 1 / ‖x - c‖ * ch i x * tch j x = iTV i j (c.ofLp 0) (c.ofLp 1) (c.ofLp 2)
  rw [tch_int j (by fun_prop)]
  --> ⊢ (3 * ex j * ∫ (x : Space), 1 / ‖x - c‖ * ch i x * ch j x) - 2 * ex j ^ 2 * ∑ k, ∫ (x : Space), 1 / ‖x - c‖ * ch i x * c2 j k x = …
  simp only [mul_assoc,ch,c2,gto_coulomb h,hermiteCoulomb_eq_sum]
  have e := rr_eq i j c
  --> e : ‖PC i j - c‖ ^ 2 = rr i j (c.ofLp 0) (c.ofLp 1) (c.ofLp 2)  ⊢ (long)
  rw [EuclideanSpace.real_norm_sq_eq,Fin.sum_univ_three,PC] at e
  --> e : (productCentre (ex i) (cen i) (ex j) (cen j) - c).ofLp 0 ^ 2 + (productCentre (ex i) (cen i) (ex j) (cen j) - c).ofLp 1 ^ 2 + (productCentre (ex i) (cen i) (ex j) (cen j) - c).ofLp 2 ^ 2 = …
  --> ⊢ (long)
  have b0 (s : ℝ) : 2*s*boys 1 s+exp (-s)=boys 0 s := by simpa using (boys_succ 0 s).symm
  have b1 (s : ℝ) : exp (-s)=3*boys 1 s-2*s*boys 2 s := by have := boys_succ 1 s; norm_num at this; /-> this : 3 * boys 1 s = 2 * s * boys 2 s + rexp (-s) -/ linarith
  simp only [e,iTV,fb1_eq,b0]
  rw [b1]
  simp only [pp]
  generalize hF : (fun n => boys n ((ex i+ex j)*rr i j (c 0) (c 1) (c 2)))=F
  --> F : ℕ → ℝ;  hF : (fun n => boys n ((ex i + ex j) * rr i j (c.ofLp 0) (c.ofLp 1) (c.ofLp 2))) = F
  --> ⊢ (long)
  simp only [funext_iff] at hF
  --> hF : ∀ (x : ℕ), boys x ((ex i + ex j) * rr i j (c.ofLp 0) (c.ofLp 1) (c.ofLp 2)) = F x  ⊢ (long)
  simp only [hF]
  gs
  simp [qm_gauss_coefficient,productCentre,rr,pc,pp]
  field_simp; ring
lemma iG_eq (i j) (c : Space) {e : ℝ} (he : 0<pp i j+e) : ∫ x, exp (-e*‖x-c‖^2)*(ch i x*ch j x) = iG i j e (c 0) (c 1) (c 2) := by
  have this (x) : exp (-e*‖x-c‖^2)*(ch i x*ch j x)=Kf i j*(gto (pp i j) (PC i j) 0 x*gto e c 0 x) := by
    simp [ch_mul,hermiteGauss_zero,gto,norm_sub_rev x]; /-> ⊢ rexp (-(e * ‖c - x‖ ^ 2)) * (Kf i j * rexp (-(pp i j * ‖PC i j - x‖ ^ 2))) = Kf i j * (rexp (-(pp i j * ‖PC i j - x‖ ^ 2)) * rexp (-(e * ‖c - x‖ ^ 2))) -/ ring
  simp only [this]
  --> ⊢ ∫ (x : Space), Kf i j * (gto (pp i j) (PC i j) 0 x * gto e c 0 x) = iG i j e (c.ofLp 0) (c.ofLp 1) (c.ofLp 2)
  rw [integral_const_mul,gto_overlap he,iG,← rr_eq,EuclideanSpace.real_norm_sq_eq,mul_sum,exp_sum]
  --> ⊢ Kf i j * ∏ k, qm_overlap (pp i j) ((PC i j).ofLp k) (0 k) e (c.ofLp k) (0 k) = Kf i j * √(π / (pp i j + e)) ^ 3 * ∏ x, rexp (-(pp i j * e / (pp i j + e)) * (PC i j - c).ofLp x ^ 2)
  simp [qm_overlap,qm_product,qm_expansion,Fin.prod_univ_three,-sqrt_div',-sqrt_div]; ring
lemma iVV_eq (i j) (c : Space) : ∫ x, (1/‖x-c‖*ch i x)*(1/‖x-c‖*ch j x) = iVV i j (c 0) (c 1) (c 2) := by
  have hp := pp_pos i j
  --> hp : 0 < pp i j
  have aw : ∀ᵐ x : Space, 0<‖x-c‖ := (Measure.ae_ne volume c).mono fun x => norm_sub_pos_iff.2
  let F (x : Space) (q : ℝ) := exp (-q*‖x-c‖^2)*(ch i x*ch j x)
  have sw (q r : ℝ) : -q*r= -r*q := by ring
  have h1 : ∀ᵐ x : Space, (1/‖x-c‖*ch i x)*(1/‖x-c‖*ch j x)=∫ q in Set.Ioi 0,F x q := aw.mono fun x hx => by
    --> x : Space;  hx : 0 < ‖x - c‖
    --> ⊢ 1 / ‖x - c‖ * ch i x * (1 / ‖x - c‖ * ch j x) = ∫ (q : ℝ) in Set.Ioi 0, F x q
    simp only [F,integral_mul_const,sw _ (‖x-c‖^2)]
    --> ⊢ … = (∫ (a : ℝ) in Set.Ioi 0, rexp (-‖x - c‖ ^ 2 * a)) * (ch i x * ch j x)
    rw [integral_exp_mul_Ioi (by nlinarith)]; simp; /-> ⊢ ‖x - c‖⁻¹ * ch i x * (‖x - c‖⁻¹ * ch j x) = (‖x - c‖ ^ 2)⁻¹ * (ch i x * ch j x) -/ ring
  have h2 : Integrable (Function.uncurry F) (volume.prod (volume.restrict (Set.Ioi 0))) := by
    have k (i) : Continuous (ch i) := (contDiff_gto (r:=0)).continuous
    refine (integrable_prod_iff (Continuous.aestronglyMeasurable (by unfold F Function.uncurry; fun_prop))).2 ⟨aw.mono fun x hx => ?_,?_⟩
    --> x : Space;  hx : 0 < ‖x - c‖
    --> ⊢ Integrable (fun y => Function.uncurry F (x, y)) (volume.restrict (Set.Ioi 0))
    · simp only [Function.uncurry,F,sw _ (‖x-c‖^2)]
      --> ⊢ Integrable (fun y => rexp (-‖x - c‖ ^ 2 * y) * (ch i x * ch j x)) (volume.restrict (Set.Ioi 0))
      exact (integrableOn_exp_mul_Ioi (by nlinarith) 0).mul_const _
    --> ⊢ Integrable (fun x => ∫ (y : ℝ) in Set.Ioi 0, ‖Function.uncurry F (x, y)‖) volume
    · have this (x q) : ‖F x q‖=F x q := norm_of_nonneg (by simp [F,ch,gto]; /-> x : Space;  q : ℝ  ⊢ 0 ≤ rexp (-(q * ‖x - c‖ ^ 2)) * (rexp (-(ex i * ‖x - cen i‖ ^ 2)) * rexp (-(ex j * ‖x - cen j‖ ^ 2))) -/ positivity)
      simp only [Function.uncurry,this]
      --> ⊢ Integrable (fun x => ∫ (y : ℝ) in Set.Ioi 0, F x y) volume
      exact Integrable.congr (by fun_prop) h1
  rw [integral_congr_ae h1,integral_integral_swap h2]
  --> ⊢ ∫ (y : ℝ) in Set.Ioi 0, ∫ (x : Space), F x y = iVV i j (c.ofLp 0) (c.ofLp 1) (c.ofLp 2)
  have im : (fun t : ℝ => pp i j/t^2-pp i j) '' Set.Ioo 0 1=Set.Ioi 0 := by
    ext q; constructor
    --> q : ℝ  ⊢ q ∈ (fun t => pp i j / t ^ 2 - pp i j) '' Set.Ioo 0 1 → q ∈ Set.Ioi 0
    · rintro ⟨t,⟨a,b⟩,rfl⟩
      --> t : ℝ;  a : 0 < t;  b : t < 1  ⊢ (fun t => pp i j / t ^ 2 - pp i j) t ∈ Set.Ioi 0
      simp only [Set.mem_Ioi,sub_pos]; rw [lt_div_iff₀ (by positivity)]
      --> ⊢ pp i j * t ^ 2 < pp i j
      exact mul_lt_of_lt_one_right hp (by nlinarith)
    --> q : ℝ  ⊢ q ∈ Set.Ioi 0 → q ∈ (fun t => pp i j / t ^ 2 - pp i j) '' Set.Ioo 0 1
    · intro (h : 0<q)
      --> h : 0 < q
      refine ⟨√(pp i j/(pp i j+q)),⟨by positivity,?_⟩,?_⟩
      --> ⊢ √(pp i j / (pp i j + q)) < 1
      · rw [sqrt_lt' one_pos,div_lt_iff₀ (by positivity)]; /-> ⊢ pp i j < 1 ^ 2 * (pp i j + q) -/ linarith
      --> ⊢ (fun t => pp i j / t ^ 2 - pp i j) √(pp i j / (pp i j + q)) = q
      · simp only; rw [sq_sqrt (by positivity)]; field_simp; /-> ⊢ pp i j + q - pp i j = q -/ ring
  rw [← im,integral_image_eq_integral_abs_deriv_smul (f' := fun t => -(2*pp i j/t^3)) measurableSet_Ioo]
  --> ⊢ ∫ (x : ℝ) in Set.Ioo 0 1, |(-(2 * pp i j / x ^ 3))| • ∫ (x_1 : Space), F x_1 (pp i j / x ^ 2 - pp i j) = …
  · simp only [iVV,boys]
    rw [intervalIntegral.integral_of_le zero_le_one,integral_Ioc_eq_integral_Ioo,← integral_const_mul]
    --> ⊢ … = ∫ (a : ℝ) in Set.Ioo 0 1, … * (a ^ (2 * 0) * rexp (… * a ^ 2)) ∂volume
    refine setIntegral_congr_fun measurableSet_Ioo fun t ⟨a,b⟩ => ?_
    --> t : ℝ;  x✝ : t ∈ Set.Ioo 0 1;  a : 0 < t;  b : t < 1
    --> ⊢ |(-(2 * pp i j / t ^ 3))| • ∫ (x : Space), F x (pp i j / t ^ 2 - pp i j) = … * (t ^ (2 * 0) * rexp (… * t ^ 2))
    simp only [F]
    --> ⊢ |(-(2 * pp i j / t ^ 3))| • ∫ (x : Space), rexp (-(pp i j / t ^ 2 - pp i j) * ‖x - c‖ ^ 2) * (ch i x * ch j x) = …
    rw [iG_eq i j c (by rw [add_sub_cancel]; positivity),iG,add_sub_cancel,abs_neg,abs_of_pos (by positivity),iS]
    --> ⊢ (2 * pp i j / t ^ 3) • (Kf i j * √(π / (pp i j / t ^ 2)) ^ 3 * rexp (-(pp i j * (pp i j / t ^ 2 - pp i j) / (pp i j / t ^ 2)) * …)) = Kf i j * √(π / pp i j) ^ 3 * 2 * pp i j * rexp (-…) * (t ^ (2 * 0) * rexp (- -(pp i j * rr i j (c.ofLp 0) (c.ofLp 1) (c.ofLp 2)) * t ^ 2))
    generalize rr i j _ _ _=r
    --> r : ℝ
    --> ⊢ (2 * pp i j / t ^ 3) • (… * rexp (… * r)) = … * rexp (-(pp i j * r)) * (t ^ (2 * 0) * rexp (- -(pp i j * r) * t ^ 2))
    rw [show π/(pp i j/t^2)=π/pp i j*t^2 by field_simp,sqrt_mul (by positivity),sqrt_sq a.le,
      show -(pp i j*(pp i j/t^2-pp i j)/(pp i j/t^2))*r= -(pp i j*r)+ - -(pp i j*r)*t^2 by field_simp; ring,exp_add,smul_eq_mul]
    --> ⊢ 2 * pp i j / t ^ 3 * (Kf i j * (√(π / pp i j) * t) ^ 3 * (rexp (-(pp i j * r)) * rexp (- -(pp i j * r) * t ^ 2))) = …
    simp only [mul_zero,pow_zero]; /-> ⊢ … = … * (1 * rexp (- -(pp i j * r) * t ^ 2)) -/ field_simp
  --> ⊢ ∀ x ∈ Set.Ioo 0 1, HasDerivWithinAt (fun t => pp i j / t ^ 2 - pp i j) (-(2 * pp i j / x ^ 3)) (Set.Ioo 0 1) x
  · intro t ⟨a,b⟩
    --> t : ℝ;  a : 0 < t;  b : t < 1
    --> ⊢ HasDerivWithinAt (fun t => pp i j / t ^ 2 - pp i j) (-(2 * pp i j / t ^ 3)) (Set.Ioo 0 1) t
    refine ((((hasDerivAt_const t (pp i j)).div (hasDerivAt_pow 2 t) (by positivity)).sub_const _).congr_deriv ?_).hasDerivWithinAt
    --> ⊢ (0 * t ^ 2 - pp i j * (↑2 * t ^ (2 - 1))) / (t ^ 2) ^ 2 = -(2 * pp i j / t ^ 3)
    simp; /-> ⊢ -(pp i j * (2 * t)) / (t ^ 2) ^ 2 = -(2 * pp i j / t ^ 3) -/ field_simp
  --> ⊢ Set.InjOn (fun t => pp i j / t ^ 2 - pp i j) (Set.Ioo 0 1)
  · intro s ⟨a,_⟩ t ⟨b,_⟩ h
    --> s : ℝ;  a : 0 < s;  right✝¹ : s < 1;  t : ℝ;  b : 0 < t;  right✝ : t < 1
    --> h : (fun t => pp i j / t ^ 2 - pp i j) s = (fun t => pp i j / t ^ 2 - pp i j) t  ⊢ s = t
    simp only [sub_left_inj] at h; field_simp at h; /-> h : t ^ 2 = s ^ 2 -/ nlinarith
lemma green_ch (i) {v u : Space → ℝ} (hv : Weight v) (hu : Trial u) : form₁ v (ch i) u=∫ x,(tch i x+v x*ch i x)*u x :=
  green₁ [] hv (ch_t i) hu (by fun_prop) (fun _ _ => contDiff_gto.contDiffAt) fun _ _ => rfl
lemma form_ch (i j) {v : Space → ℝ} (hv : Weight v) : form₁ v (ch i) (ch j)=iT i j+∫ x,v x*(ch i x*ch j x) := by
  rw [green_ch i hv (ch_t j)]
  --> ⊢ ∫ (x : Space), (tch i x + v x * ch i x) * ch j x = iT i j + ∫ (x : Space), v x * (ch i x * ch j x)
  simp (disch := fun_prop) only [add_mul,mul_assoc,integral_add,iT_eq]
def cb (n : ℕ) (C : ℕ → ℕ → ℝ) (f : ℕ → Space → ℝ) (a : ℕ) (x : Space) := ∑ i ∈ range n,C a i*f i x
lemma cb_t {n C f} (h : ∀ i,Trial (f i)) (a) : Trial (cb n C f a) := by unfold cb; /-> ⊢ Trial fun x => ∑ i ∈ range n, C a i * f i x -/ fun_prop
def cj (n : ℕ) (C D E : ℕ → ℕ → ℝ) (a b : ℕ) := ∑ i ∈ range n,C a i*∑ j ∈ range n,D b j*E i j
lemma cj_eq (n C D E a b) : ∑ i ∈ range n,∑ j ∈ range n,C a i*E i j*D b j=cj n C D E a b := by
  simp only [cj,mul_sum]; congr! 2; /-> a✝¹ : x✝¹ ∈ range n;  a✝ : x✝ ∈ range n  ⊢ C a x✝¹ * E x✝¹ x✝ * D b x✝ = C a x✝¹ * (D b x✝ * E x✝¹ x✝) -/ ring
lemma cb_w {n C D a b} {f g : ℕ → Space → ℝ} {w : Space → ℝ} (h : ∀ i j,Integrable fun x => w x*(f i x*g j x)) :
    ∫ x,w x*(cb n C f a x*cb n D g b x)=cj n C D (fun i j => ∫ x,w x*(f i x*g j x)) a b ∧ Integrable fun x => w x*(cb n C f a x*cb n D g b x) := by
  have e (x) : w x*(cb n C f a x*cb n D g b x)=∑ p ∈ range n ×ˢ range n,C a p.1*(w x*(f p.1 x*g p.2 x))*D b p.2 := by
    rw [cb,cb,sum_mul_sum,sum_product]; simp only [mul_sum]; congr! 2; /-> a✝¹ : x✝¹ ∈ range n;  a✝ : x✝ ∈ range n  ⊢ w x * (C a x✝¹ * f x✝¹ x * (D b x✝ * g x✝ x)) = C a x✝¹ * (w x * (f x✝¹ x * g x✝ x)) * D b x✝ -/ ring
  have k (p : ℕ×ℕ) (_ : p ∈ range n ×ˢ range n) := ((h p.1 p.2).const_mul (C a p.1)).mul_const (D b p.2)
  --> k : ∀ p ∈ range n ×ˢ range n, Integrable (fun x => C a p.1 * (w x * (f p.1 x * g p.2 x)) * D b p.2) volume
  simp only [e]
  --> ⊢ ∫ (x : Space), ∑ p ∈ range n ×ˢ range n, C a p.1 * (w x * (f p.1 x * g p.2 x)) * D b p.2 = … ∧ Integrable (fun x => ∑ p ∈ range n ×ˢ range n, C a p.1 * (w x * (f p.1 x * g p.2 x)) * D b p.2) volume
  refine ⟨?_,integrable_finsetSum _ k⟩
  --> ⊢ ∫ (x : Space), ∑ p ∈ range n ×ˢ range n, C a p.1 * (w x * (f p.1 x * g p.2 x)) * D b p.2 = cj n C D (fun i j => ∫ (x : Space), w x * (f i x * g j x)) a b
  rw [integral_finsetSum _ k,sum_product,← cj_eq]; /-> ⊢ ∑ x ∈ range n, ∑ y ∈ range n, ∫ (a_1 : Space), C a (x, y).1 * (w a_1 * (f (x, y).1 a_1 * g (x, y).2 a_1)) * D b (x, y).2 ∂volume = ∑ i ∈ range n, ∑ j ∈ range n, (C a i * …) * D b j -/ simp only [integral_mul_const,integral_const_mul]
lemma cb_o {n C D a b} {f g : ℕ → Space → ℝ} (h : ∀ i j,Integrable fun x => f i x*g j x) :
    ∫ x,cb n C f a x*cb n D g b x=cj n C D (fun i j => ∫ x,f i x*g j x) a b := by
  rw [← cj_eq]; /-> ⊢ … = ∑ i ∈ range n, ∑ j ∈ range n, (C a i * ∫ (x : Space), f i x * g j x) * D b j -/ exact integral_sum_mul_sum _ _ _ _ fun i _ j _ => h i j
def ek (k : ℝ → ℝ → ℝ → ℝ) (u v : ℕ → ℝ) := u 4*v 4*k (u 3+v 3) (u 3*v 3) ((u 0-v 0)^2+(u 1-v 1)^2+(u 2-v 2)^2)
lemma ek_comm (k u v) : ek k u v=ek k v u := by unfold ek; /-> ⊢ u 4 * v 4 * k (u 3 + v 3) (u 3 * v 3) ((u 0 - v 0) ^ 2 + (u 1 - v 1) ^ 2 + (u 2 - v 2) ^ 2) = v 4 * u 4 * k (v 3 + u 3) (v 3 * u 3) ((v 0 - u 0) ^ 2 + (v 1 - u 1) ^ 2 + (v 2 - u 2) ^ 2) -/ ring_nf
def EI (K a b c d : Space → ℝ) := ∫ x,∫ y,a x*b x*(c y*d y)*K (x-y)
lemma EI_ch (K a b c d) : EI K (ch a) (ch b) (ch c) (ch d)=Kf a b*Kf c d*∫ x,∫ y,hermiteGauss (pp a b) 0 (PC a b-x)*hermiteGauss (pp c d) 0 (PC c d-y)*K (x-y) := by
  simp only [EI,ch_mul,← integral_const_mul]; congr! 4; /-> x✝¹ x✝ : Space  ⊢ Kf a b * hermiteGauss (pp a b) 0 (PC a b - x✝¹) * (Kf c d * hermiteGauss (pp c d) 0 (PC c d - x✝)) * K (x✝¹ - x✝) = Kf a b * Kf c d * (hermiteGauss (pp a b) 0 (PC a b - x✝¹) * hermiteGauss (pp c d) 0 (PC c d - x✝) * K (x✝¹ - x✝)) -/ ring
lemma EI_C (a b c d) : EI (fun x => 1/‖x‖) (ch a) (ch b) (ch c) (ch d)=ek kerC (pdat a b) (pdat c d) := by
  simp only [EI_ch,mul_one_div,hermiteGauss_repulsion (pp_pos a b) (pp_pos c d),add_zero,hc0,rr_eq]
  --> ⊢ Kf a b * Kf c d * (2 * π ^ 2 * √(π / (pp a b + pp c d)) / (pp a b * pp c d) * ((-1) ^ (0 0 + 0 1 + 0 2) * boys 0 (pp a b * pp c d / (pp a b + pp c d) * rr a b ((PC c d).ofLp 0) ((PC c d).ofLp 1) ((PC c d).ofLp 2)))) = ek kerC (pdat a b) (pdat c d)
  simp [ek,kerC,fb0_eq,pdat,rr,PC,productCentre,pc,cen,pp]
lemma EI_G (a b c d) {e : ℝ} (he : 0≤e) (hw : Weight fun x : Space => exp (-e*‖x‖^2)) : EI (fun x => exp (-e*‖x‖^2)) (ch a) (ch b) (ch c) (ch d)=ek (kerG · · · e) (pdat a b) (pdat c d) := by
  have h := pp_pos a b
  --> h : 0 < pp a b
  have k := pp_pos c d
  --> k : 0 < pp c d
  rw [EI_ch,hermiteGauss_interaction h k hw,hermiteGauss_gaussian (by positivity) he,add_zero (0 : Fin 3 → ℕ),hermiteGauss_zero,rr_eq]
  --> ⊢ Kf a b * Kf c d * ((-1) ^ (0 0 + 0 1 + 0 2) * √(π / (pp a b + pp c d)) ^ 3 * (√(π / (pp a b * pp c d / (pp a b + pp c d) + e)) ^ 3 * rexp (-(pp a b * pp c d / (pp a b + pp c d) * e / (pp a b * pp c d / (pp a b + pp c d) + e)) * rr a b ((PC c d).ofLp 0) ((PC c d).ofLp 1) ((PC c d).ofLp 2)))) = …
  simp [ek,kerG,pdat,rr,PC,productCentre,pc,cen,pp]
def tr4 (n : ℕ) (C E : ℕ → ℕ → ℝ) (p q r s : ℕ) :=
  cj n C C (fun a b => cj n C C (fun c d => if tri c d ≤ tri a b then E (tri a b) (tri c d) else E (tri c d) (tri a b)) (ta (tri r s)) (tb (tri r s))) p q
def et (k : ℝ → ℝ → ℝ → ℝ) (e : ℕ → ℕ) (i j : ℕ) := if j ≤ i then ek k (pdat (e (ta i)) (e (tb i))) (pdat (e (ta j)) (e (tb j))) else 0
lemma tr4_eq (h : A.Facts) {K k} (hK : Weight K) (hk : ∀ a b c d,EI K (ch a) (ch b) (ch c) (ch d)=ek k (pdat a b) (pdat c d))
    {n} (hn : n≤84) (C) (e : ℕ → ℕ) (p q) {r s} (hr : r<84) (hs : s<84) :
    EI K (cb n C (fun i => ch (e i)) p) (cb n C (fun i => ch (e i)) q) (cb n C (fun i => ch (e i)) r) (cb n C (fun i => ch (e i)) s)=tr4 n C (et k e) p q r s := by
  set f := cb n C (fun i => ch (e i))
  --> ⊢ EI K (f p) (f q) (f r) (f s) = tr4 n C (et k e) p q r s
  have sy (f : ℕ → Space → ℝ) {a b} (ha : a<84) (hb : b<84) (x) : f (ta (tri a b)) x*f (tb (tri a b)) x=f a x*f b x := by
    rcases h.1 a ha b hb with ⟨u,v⟩|⟨u,v⟩ <;> rw [u,v]; /-> u : ta (tri a b) = b;  v : tb (tri a b) = a  ⊢ f b x * f a x = f a x * f b x -/ ring
  have m (p q x) : f p x*f q x=∑ i ∈ range n ×ˢ range n,(C p i.1*C q i.2)*(ch (e i.1) x*ch (e i.2) x) := by
    simp only [f,cb,sum_mul_sum,sum_product]; congr! 2; /-> a✝¹ : x✝¹ ∈ range n;  a✝ : x✝ ∈ range n  ⊢ C p x✝¹ * ch (e x✝¹) x * (C q x✝ * ch (e x✝) x) = C p x✝¹ * C q x✝ * (ch (e x✝¹) x * ch (e x✝) x) -/ ring
  simp only [EI,← sy f hr hs]
  --> ⊢ ∫ (x : Space) (y : Space), f p x * f q x * (f (ta (tri r s)) y * f (tb (tri r s)) y) * K (x - y) = tr4 n C (et k e) p q r s
  simp only [m]
  --> ⊢ ∫ (x : Space) (y : Space), ((∑ i ∈ range n ×ˢ range n, C p i.1 * C q i.2 * (ch (e i.1) x * ch (e i.2) x)) * ∑ i ∈ range n ×ˢ range n, C (ta (tri r s)) i.1 * C (tb (tri r s)) i.2 * (ch (e i.1) y * ch (e i.2) y)) * K (x - y) = tr4 n C (et k e) p q r s
  rw [interaction_sum_sum hK _ _ _ _ (fun _ _ => by fun_prop) (fun _ _ => by fun_prop)]
  --> ⊢ ∑ i ∈ range n ×ˢ range n, C p i.1 * C q i.2 * ∑ j ∈ range n ×ˢ range n, C (ta (tri r s)) j.1 * C (tb (tri r s)) j.2 * ∫ (x : Space) (y : Space), ch (e i.1) x * ch (e i.2) x * (ch (e j.1) y * ch (e j.2) y) * K (x - y) = tr4 n C (et k e) p q r s
  simp only [sum_product,mul_assoc (C _ _),← mul_sum,tr4,cj]
  congr! 8 with a ha b hb c hc d hd
  --> a : ℕ;  ha : a ∈ range n;  b : ℕ;  hb : b ∈ range n;  c : ℕ;  hc : c ∈ range n;  d : ℕ
  --> hd : d ∈ range n
  --> ⊢ ∫ (x : Space) (y : Space), ch (e a) x * ch (e b) x * (ch (e c) y * ch (e d) y) * K (x - y) = if tri c d ≤ tri a b then et k e (tri a b) (tri c d) else et k e (tri c d) (tri a b)
  simp only [mem_range] at ha hb hc hd
  --> ha : a < n;  hb : b < n;  hc : c < n;  hd : d < n
  have := hk (e (ta (tri a b))) (e (tb (tri a b))) (e (ta (tri c d))) (e (tb (tri c d)))
  --> this : EI K (ch (e (ta (tri a b)))) (ch (e (tb (tri a b)))) (ch (e (ta (tri c d)))) (ch (e (tb (tri c d)))) = ek k (pdat (e (ta (tri a b))) (e (tb (tri a b)))) (pdat (e (ta (tri c d))) (e (tb (tri c d))))
  simp (disch := omega) only [EI,sy (fun i => ch (e i))] at this
  --> this : ∫ (x : Space) (y : Space), ch (e a) x * ch (e b) x * (ch (e c) y * ch (e d) y) * K (x - y) = …
  rw [this]; unfold et
  --> ⊢ ek k (pdat (e (ta (tri a b))) (e (tb (tri a b)))) (pdat (e (ta (tri c d))) (e (tb (tri c d)))) = if tri c d ≤ tri a b then if tri c d ≤ tri a b then ek k (pdat (e (ta (tri a b))) (e (tb (tri a b)))) (pdat (e (ta (tri c d))) (e (tb (tri c d)))) else 0 else if tri a b ≤ tri c d then ek k (pdat (e (ta (tri c d))) (e (tb (tri c d)))) (pdat (e (ta (tri a b))) (e (tb (tri a b)))) else 0
  split_ifs <;> first | rfl | omega | apply ek_comm
end
end

-- Module B
section
open MeasureTheory QM Numerics Finset Real
noncomputable section
lemma quad_cg {n} {A B : ℕ → ℕ → ℝ} {x y : ℕ → ℝ} (h : ∀ i<n,∀ j<n,A i j=B i j) (k : ∀ i<n,x i=y i) : quad n A x=quad n B y := …  -- left out, as it's much like another proof
def gmg (n : ℕ) (G M : ℕ → ℕ → ℝ) (i j : ℕ) := G i j-(∑ k ∈ range n,G i k*∑ l ∈ range n,G j l*M k l)-if i=j then 0.000000000001 else 0
lemma quad_d (n) (e : ℝ) (x) : quad n (fun i j => if i=j then e else 0) x=e*∑ i ∈ range n,x i^2 := by
  rw [quad,mul_sum]; refine sum_congr rfl fun i hi => ?_
  simp [mem_range.1 hi]; ring
lemma inv_le {n G M} (h : psd n (gmg n G M)) {x : ℕ → ℝ} {v : ℝ}
    (H : ∀ c : ℕ → ℝ,(∀ j<n,∑ i ∈ range n,c i*G i j=x j) → quad n G c≤v) : quad n M x≤v := by
  have k (c) : quad n M (fun j => ∑ i ∈ range n,c i*G i j)+0.000000000001*∑ i ∈ range n,c i^2≤quad n G c := by
    have : 0≤quad n (gmg n G M) c := h c
    unfold gmg at this
    --> this : 0 ≤ quad n (fun i j => G i j - ∑ k ∈ range n, G i k * ∑ l ∈ range n, G j l * M k l - if i = j then 1e-12 else 0) c
    rw [quad_sub,quad_sub,quad_d] at this
    --> this : 0 ≤ quad n G c - quad n (fun i j => …) c - 1e-12 * ∑ i ∈ range n, c i ^ 2
    have e : quad n M (fun j => ∑ i ∈ range n,c i*G i j)=quad n (fun i j => ∑ k ∈ range n,G i k*∑ l ∈ range n,G j l*M k l) c := by
      rw [quad_conj,quad]; congr! 5; rw [mul_sum]; congr! 1; /-> a✝³ : x✝³ ∈ range n;  a✝² : x✝² ∈ range n;  a✝¹ : x✝¹ ∈ range n;  a✝ : x✝ ∈ range n  ⊢ G x✝³ x✝¹ * M x✝¹ x✝ * G x✝² x✝ = G x✝³ x✝¹ * (G x✝² x✝ * M x✝¹ x✝) -/ ring
    linarith
  let A : Matrix (Fin n) (Fin n) ℝ := .of fun i j => G i j
  let ext (c : Fin n → ℝ) (i : ℕ) := if h : i<n then c ⟨i,h⟩ else 0
  have e (c j) (hj : j<n) : ∑ i ∈ range n,ext c i*G i j=A.vecMulLinear c ⟨j,hj⟩ := by
    simp [sum_range,ext,A,Matrix.vecMul,dotProduct]
  have inj : Function.Injective A.vecMulLinear := by
    rw [injective_iff_map_eq_zero]; intro c hc
    --> c : Fin n → ℝ;  hc : A.vecMulLinear c = 0  ⊢ c = 0
    have z (j) (hj : j<n) : ∑ i ∈ range n,ext c i*G i j=0 := by rw [e c j hj,hc]; /-> ⊢ 0 ⟨j, hj⟩ = 0 -/ rfl
    have k := k (ext c)
    --> k : (quad n M fun j => ∑ i ∈ range n, ext c i * G i j) + 1e-12 * ∑ i ∈ range n, ext c i ^ 2 ≤ quad n G (ext c)
    have a : quad n G (ext c)=0 := by
      rw [quad,sum_comm]; /-> ⊢ ∑ y ∈ range n, ∑ x ∈ range n, ext c x * G x y * ext c y = 0 -/ exact sum_eq_zero fun j hj => by rw [← sum_mul,z j (mem_range.1 hj),zero_mul]
    rw [a,quad_cg (fun _ _ _ _ => rfl) z] at k
    --> k : (quad n M fun i => 0) + 1e-12 * ∑ i ∈ range n, ext c i ^ 2 ≤ 0
    simp only [quad,mul_zero,sum_const_zero] at k
    --> k : 0 + 1e-12 * ∑ i ∈ range n, ext c i ^ 2 ≤ 0
    funext i
    --> i : Fin n  ⊢ c i = 0 i
    have := single_le_sum (f := fun i => ext c i^2) (fun _ _ => sq_nonneg _) (mem_range.2 i.2)
    --> this : ext c ↑i ^ 2 ≤ ∑ x ∈ range n, ext c x ^ 2
    have : ext c i=0 := by nlinarith
    simpa [ext] using this
  obtain ⟨c,hc⟩ := LinearMap.surjective_of_injective inj fun i => x i
  --> c : Fin n → ℝ;  hc : A.vecMulLinear c = fun i => x ↑i
  have z (j) (hj : j<n) : ∑ i ∈ range n,ext c i*G i j=x j := by rw [e c j hj,hc]
  have k := k (ext c)
  --> k : (quad n M fun j => ∑ i ∈ range n, ext c i * G i j) + 1e-12 * ∑ i ∈ range n, ext c i ^ 2 ≤ quad n G (ext c)
  rw [quad_cg (fun _ _ _ _ => rfl) z] at k
  --> k : quad n M x + 1e-12 * ∑ i ∈ range n, ext c i ^ 2 ≤ quad n G (ext c)
  have : 0≤∑ i ∈ range n,ext c i^2 := by positivity
  linarith [H _ z]
lemma quad_sol {n} {G : ℕ → ℕ → ℝ} {c x : ℕ → ℝ} (h : ∀ j<n,∑ i ∈ range n,c i*G i j=x j) : quad n G c=∑ i ∈ range n,c i*x i := by
  rw [quad,sum_comm]; /-> ⊢ ∑ y ∈ range n, ∑ x ∈ range n, c x * G x y * c y = ∑ i ∈ range n, c i * x i -/ exact sum_congr rfl fun j hj => by rw [← sum_mul,h j (mem_range.1 hj),mul_comm]
lemma inv_le2 {n G M} (h : psd n (gmg n G M)) {x : ℕ → ℝ} {v : ℝ}
    (H : ∀ c : ℕ → ℝ,2*∑ i ∈ range n,c i*x i-quad n G c≤v) : quad n M x≤v :=
  inv_le h fun c hc => by linarith [H c,quad_sol hc]
lemma indef {V} [AddCommGroup V] [Module ℝ V] {D : V → Prop} {Q k n} (hQ : IsForm D Q) (hi : IndexLE D (fun f => Q f f) k)
    {e : ℕ → V} (he : ∀ i,D (e i)) {G M Z : ℕ → ℕ → ℝ} (hG : ∀ i j,Q (e i) (e j)=G i j) (h : psd n (gmg n G M))
    (hZ : psd k fun a b => -(∑ i ∈ range n,Z a i*∑ j ∈ range n,Z b j*G i j)-if a=b then 0.000000000001 else 0) {u} (hu : D u) :
    quad n M (fun i => Q (e i) u)≤Q u u := by
  have ds (n) (c : ℕ → ℝ) : D (∑ i ∈ range n,c i • e i) := by
    induction n with
    --> h : psd n (gmg n G M)
    --> hZ : psd k fun a b => -∑ i ∈ range n, Z a i * ∑ j ∈ range n, Z b j * G i j - if a = b then 1e-12 else 0
    --> ⊢ D (∑ i ∈ range 0, c i • e i)
    | zero => exact hQ.zero
    --> ih : D (∑ i ∈ range n, c i • e i)  ⊢ D (∑ i ∈ range (n + 1), c i • e i)
    | succ n ih => rw [sum_range_succ_comm]; /-> ⊢ D (c n • e n + ∑ x ∈ range n, c x • e x) -/ exact hQ.closed _ _ _ (he n) ih
  have ls (n) (c : ℕ → ℝ) {w} (hw : D w) : Q (∑ i ∈ range n,c i • e i) w=∑ i ∈ range n,c i*Q (e i) w := by
    rw [hQ.symm _ _ (ds n c) hw]
    --> ⊢ Q w (∑ i ∈ range n, c i • e i) = ∑ i ∈ range n, c i * Q (e i) w
    induction n with
    --> h : psd n (gmg n G M)
    --> hZ : psd k fun a b => -∑ i ∈ range n, Z a i * ∑ j ∈ range n, Z b j * G i j - if a = b then 1e-12 else 0
    --> ⊢ Q w (∑ i ∈ range 0, c i • e i) = ∑ i ∈ range 0, c i * Q (e i) w
    | zero => simpa using hQ.linear w hw 1 0 0 hQ.zero hQ.zero
    --> ih : Q w (∑ i ∈ range n, c i • e i) = ∑ i ∈ range n, c i * Q (e i) w
    --> ⊢ Q w (∑ i ∈ range (n + 1), c i • e i) = ∑ i ∈ range (n + 1), c i * Q (e i) w
    | succ n ih => rw [sum_range_succ_comm,sum_range_succ_comm,hQ.linear w hw _ _ _ (he n) (ds n c),ih,hQ.symm _ _ hw (he n)]
  refine inv_le h fun c hc => ?_
  --> c : ℕ → ℝ;  hc : ∀ j < n, ∑ i ∈ range n, c i * G i j = Q (e j) u  ⊢ quad n G c ≤ Q u u
  have dw := hQ.closed (-1) _ _ (ds n c) hu
  --> dw : D (-1 • ∑ i ∈ range n, c i • e i + u)
  have l {f} (hf : D f) := hQ.linear f hf (-1) _ _ (ds n c) hu
  --> l : ∀ {f : V}, D f → Q f (-1 • ∑ i ∈ range n, c i • e i + u) = -1 * Q f (∑ i ∈ range n, c i • e i) + Q f u
  generalize (-1:ℝ) • ∑ i ∈ range n,c i • e i+u=w at dw l
  --> w : V;  dw : D w;  l : ∀ {f : V}, D f → Q f w = -1 * Q f (∑ i ∈ range n, c i • e i) + Q f u
  have z (d : ℕ → ℝ) : Q (∑ i ∈ range n,d i • e i) w=0 := by
    rw [ls n d dw]; refine sum_eq_zero fun i hi => ?_
    --> i : ℕ;  hi : i ∈ range n  ⊢ d i * Q (e i) w = 0
    rw [l (he i),hQ.symm _ _ (he i) (ds n c),ls n c (he i)]; /-> ⊢ d i * (-1 * ∑ i_1 ∈ range n, c i_1 * Q (e i_1) (e i) + Q (e i) u) = 0 -/ simp [hG,hc i (mem_range.1 hi)]
  have := hQ.finite_rank_le hi (u := fun a => ∑ i ∈ range n,Z a i • e i) (d := fun _ => 0.000000000001) (fun a _ => ds n _) (fun _ _ => by norm_num)
    (psd_congr hZ fun a _ b _ => by
      --> a : ℕ;  x✝¹ : a < k;  b : ℕ;  x✝ : b < k
      --> ⊢ (-∑ i ∈ range n, Z a i * ∑ j ∈ range n, Z b j * G i j - if a = b then 1e-12 else 0) = -Q (∑ i ∈ range n, Z a i • e i) (∑ i ∈ range n, Z b i • e i) - if a = b then 1e-12 else 0
      rw [hQ.expand fun i _ => he i]; simp only [hG,mul_sum]; congr! 4; ring) w dw
  --> this : 0 ≤ Q w w + ∑ i ∈ range k, Q (∑ i_1 ∈ range n, Z i i_1 • e i_1) w ^ 2 / 1e-12
  simp only [z] at this
  --> this : 0 ≤ Q w w + ∑ x ∈ range k, 0 ^ 2 / 1e-12
  rw [l dw,hQ.symm _ _ dw (ds n c),z,hQ.symm _ _ dw hu,l hu,hQ.symm _ _ hu (ds n c),ls n c hu,← quad_sol hc] at this
  --> this : 0 ≤ -1 * 0 + (-1 * quad n G c + Q u u) + ∑ x ∈ range k, 0 ^ 2 / 1e-12
  simpa using this
lemma hcount (c : Space) : FewBelow Trial (form₁ fun x => -7/‖x-c‖) (-1/2) 91 := by
  have hw : Weight fun x : Space => -7/‖x-c‖ := by fun_prop
  refine fewBelow_trial hw ((isL2Form_form₁ hw).test.fewBelow (hydrogenShells 6) (fun q x => hydrogenState 7 q (x-c)) (fun q hq => ?_) ?_ fun f hf h => ?_)
  --> q : ℕ × ℤ × ℕ;  hq : q ∈ hydrogenShells 6  ⊢ MemLp (fun x => hydrogenState 7 q (x - c)) 2 volume
  · have := trial_hydrogenState (Z:=7) (by norm_num) hq
    --> this : Trial (hydrogenState 7 q)
    exact Decays₂.memLp (by fun_prop)
  --> ⊢ #(hydrogenShells 6) ≤ 91
  · have := sum_hydrogenShells 6 fun _ => 1
    --> this : ∑ q ∈ hydrogenShells 6, 1 = ∑ l ∈ range 6, ∑ k ∈ range (2 * l + 1), ∑ j ∈ range (6 - l), 1
    norm_num [sum_range_succ] at this
    --> this : ↑(#(hydrogenShells 6)) = 91
    exact_mod_cast this.le
  --> f : Space → ℝ;  hf : Test f
  --> h : ∀ a ∈ hydrogenShells 6, ∫ (x : Space), hydrogenState 7 a (x - c) * f x = 0
  --> ⊢ -1 / 2 * ∫ (x : Space), f x ^ 2 ≤ form₁ (fun x => -7 / ‖x - c‖) f f
  · have := hydrogen_shells (Z:=7) (by norm_num) c 6 hf
    --> this : (bohrLevel 7 6 * ∫ (x : Space), f x ^ 2) - ∑ q ∈ hydrogenShells 6, (bohrLevel 7 6 - bohrLevel 7 (q.2.2 + q.1)) * (∫ (x : Space), hydrogenState 7 q (x - c) * f x) ^ 2 ≤ form₁ (fun x => -7 / ‖x - c‖) f f
    rw [sum_eq_zero fun q hq => by rw [h q hq]; ring] at this
    --> this : (bohrLevel 7 6 * ∫ (x : Space), f x ^ 2) - 0 ≤ form₁ (fun x => -7 / ‖x - c‖) f f
    rw [show bohrLevel 7 6= -1/2 by norm_num [bohrLevel]] at this; /-> this : (-1 / 2 * ∫ (x : Space), f x ^ 2) - 0 ≤ form₁ (fun x => -7 / ‖x - c‖) f f -/ linarith
def bd (lab : ℕ → ℕ) (A : ℕ → ℕ → ℝ) (i j : ℕ) := (if lab i=lab j then (A i j+A j i)/2 else 0)+if i=j then 0.0000001 else 0
lemma bd_s (lab A i j) : bd lab A i j=bd lab A j i := by simp only [bd,eq_comm,add_comm]
lemma bd_z {lab : ℕ → ℕ} (A) {i j} (h : lab i≠lab j) : bd lab A i j=0 := by
  have : i≠j := fun e => h (e ▸ rfl)
  simp [bd, *]
lemma bd_le {n} {lab : ℕ → ℕ} {A : ℕ → ℕ → ℝ} (h : ∑ i ∈ range n,∑ j ∈ range n,(if lab i=lab j then 0 else A i j)^2≤0.00000000000001) (x) : quad n A x≤quad n (bd lab A) x := by
  have a := (quad_sq_le (n:=n) (A:=fun i j => if lab i=lab j then 0 else A i j) x).trans (mul_le_mul_of_nonneg_right h (sq_nonneg _))
  --> a : quad n (fun i j => if lab i = lab j then 0 else A i j) x ^ 2 ≤ 1e-14 * (∑ i ∈ range n, x i ^ 2) ^ 2
  have b : quad n (fun i j => if lab i=lab j then 0 else A i j) x≤0.0000001*∑ i ∈ range n,x i^2 := le_of_sq_le_sq (by linarith) (by positivity)
  let B (i j) := if lab i=lab j then A i j/2 else 0
  have t : quad n (fun i j => B j i) x=quad n B x := by rw [quad,sum_comm,quad]; congr! 2; /-> a✝¹ : x✝¹ ∈ range n;  a✝ : x✝ ∈ range n  ⊢ x x✝ * B x✝¹ x✝ * x x✝¹ = x x✝¹ * B x✝¹ x✝ * x x✝ -/ ring
  have : bd lab A=fun i j => A i j-(if lab i=lab j then 0 else A i j)+B j i-B i j+if i=j then 0.0000001 else 0 := by
    ext i j; simp only [bd,B,eq_comm (a:=lab j)]; /-> i j : ℕ  ⊢ ((if lab i = lab j then (A i j + A j i) / 2 else 0) + if i = j then 1e-7 else 0) = ((… + if lab i = lab j then A j i / 2 else 0) - if lab i = lab j then A i j / 2 else 0) + if i = j then 1e-7 else 0 -/ split_ifs <;> ring
  rw [this,quad_add,quad_sub,quad_add,quad_sub,quad_d]; /-> ⊢ quad n A x ≤ quad n A x - quad n (fun i j => if lab i = lab j then 0 else A i j) x + quad n (fun i j => B j i) x - quad n B x + 1e-7 * ∑ i ∈ range n, x i ^ 2 -/ linarith
def lowr (A : ℕ → ℕ → ℝ) (i j : ℕ) := if i<j then 0 else (if i=j then 1 else 2)*A i j
lemma psd_lowr {n A} (h : psd n (lowr A)) (s : ∀ i j,A i j=A j i) : psd n A := fun x => by
  have := psd_congr (psd_add h (psd_transpose h)) (B:=fun i j => A i j+A i j) (fun i _ j _ => by
    --> i : ℕ;  x✝¹ : i < n;  j : ℕ;  x✝ : j < n  ⊢ lowr A i j + lowr A j i = A i j + A i j
    simp only [lowr,s j i]; split_ifs <;> first | omega | ring) x
  simp only [mul_add,add_mul,sum_add_distrib] at this; linarith
lemma blocks {n} {lab pos sz : ℕ → ℕ} {e : ℕ → ℕ → ℕ} {U Y}
    (h1 : ∀ i<n,lab i<4 ∧ pos i<sz (lab i) ∧ e (lab i) (pos i)=i)
    (h2 : ∀ b<4,∀ j<sz b,e b j<n ∧ lab (e b j)=b ∧ pos (e b j)=j)
    (h : ∀ b<4,psd (sz b) (lowr (gmg (sz b) (fun i j => bd lab U (e b i) (e b j)) fun i j => bd lab Y (e b i) (e b j)))) :
    psd n (gmg n (bd lab U) (bd lab Y)) := by
  refine psd_congr (psd_of_blocks (fun b hb => psd_lowr (h b hb) fun i j => ?_) lab pos fun i hi => ⟨(h1 i hi).1,(h1 i hi).2.1⟩) fun i hi j hj => ?_
  --> b : ℕ;  hb : b < 4;  i j : ℕ
  --> ⊢ gmg (sz b) (fun i j => bd lab U (e b i) (e b j)) (fun i j => bd lab Y (e b i) (e b j)) i j = gmg (sz b) (fun i j => bd lab U (e b i) (e b j)) (fun i j => bd lab Y (e b i) (e b j)) j i
  · simp only [gmg,mul_sum,eq_comm (a:=j)]; rw [bd_s,sum_comm]; congr! 4; rw [bd_s lab Y]; /-> a✝¹ : x✝¹ ∈ range (sz b);  a✝ : x✝ ∈ range (sz b)  ⊢ bd lab U (e b i) (e b x✝) * (bd lab U (e b j) (e b x✝¹) * bd lab Y (e b x✝¹) (e b x✝)) = bd lab U (e b j) (e b x✝¹) * (bd lab U (e b i) (e b x✝) * bd lab Y (e b x✝¹) (e b x✝)) -/ ring
  --> i : ℕ;  hi : i < n;  j : ℕ;  hj : j < n
  --> ⊢ (if lab i = lab j then gmg (sz (lab i)) (fun i_1 j => bd lab U (e (lab i) i_1) (e (lab i) j)) (fun i_1 j => bd lab Y (e (lab i) i_1) (e (lab i) j)) (pos i) (pos j) else 0) = gmg n (bd lab U) (bd lab Y) i j
  have S (i) (hi : i<n) (F : ℕ → ℝ) : ∑ k ∈ range n,bd lab U i k*F k=∑ k ∈ range (sz (lab i)),bd lab U i (e (lab i) k)*F (e (lab i) k) := by
    have g := h2 _ (h1 i hi).1
    --> g : ∀ j < sz (lab i), e (lab i) j < n ∧ lab (e (lab i) j) = lab i ∧ pos (e (lab i) j) = j
    symm; refine sum_of_injOn (e (lab i)) (fun a ha b hb k => ?_) (fun a ha => ?_) (fun k hk z => ?_) fun _ _ => rfl
    --> a : ℕ;  ha : a ∈ ↑(range (sz (lab i)));  b : ℕ;  hb : b ∈ ↑(range (sz (lab i)))
    --> k : e (lab i) a = e (lab i) b  ⊢ a = b
    · rw [← (g a (by simpa using ha)).2.2,k,(g b (by simpa using hb)).2.2]
    --> a : ℕ;  ha : a ∈ ↑(range (sz (lab i)))  ⊢ e (lab i) a ∈ ↑(range n)
    · simpa using (g a (by simpa using ha)).1
    --> k : ℕ;  hk : k ∈ range n;  z : k ∉ e (lab i) '' ↑(range (sz (lab i)))  ⊢ bd lab U i k * F k = 0
    · rw [bd_z,zero_mul]; intro q; rw [q] at z
      --> z : k ∉ e (lab k) '' ↑(range (sz (lab k)));  q : lab i = lab k  ⊢ False
      have := h1 k (mem_range.1 hk)
      --> this : lab k < 4 ∧ pos k < sz (lab k) ∧ e (lab k) (pos k) = k
      exact z ⟨pos k,by simpa using this.2.1,this.2.2⟩
  split_ifs with q
  --> q : lab i = lab j  ⊢ … = gmg n (bd lab U) (bd lab Y) i j
  · have a := (h1 i hi).2.2
    --> a : e (lab i) (pos i) = i
    have b := (h1 j hj).2.2
    --> b : e (lab j) (pos j) = j
    rw [q] at a
    --> a : e (lab j) (pos i) = i
    have : pos i=pos j ↔ i=j := ⟨fun k => by rw [← a,k,b],fun k => by rw [k]⟩
    simp only [gmg,S i hi,S j hj,q,a,b,this]
  --> q : ¬lab i = lab j  ⊢ 0 = gmg n (bd lab U) (bd lab Y) i j
  · rw [gmg,bd_z _ q,if_neg fun k : i=j => q (k ▸ rfl),sum_eq_zero]; /-> ⊢ 0 = 0 - 0 - 0 -/ simp
    --> ⊢ ∀ x ∈ range n, bd lab U i x * ∑ l ∈ range n, bd lab U j l * bd lab Y x l = 0
    intro k _
    --> k : ℕ;  a✝ : k ∈ range n  ⊢ bd lab U i k * ∑ l ∈ range n, bd lab U j l * bd lab Y k l = 0
    by_cases a : lab i=lab k
    --> a : lab i = lab k
    · rw [sum_eq_zero,mul_zero]; intro l _
      --> l : ℕ;  a✝ : l ∈ range n
      by_cases b : lab j=lab l
      --> b : lab j = lab l
      · rw [bd_z Y (by omega),mul_zero]
      --> b : ¬lab j = lab l
      · rw [bd_z U b,zero_mul]
    --> a : ¬lab i = lab k
    · rw [bd_z U a,zero_mul]
end
end

-- Module O
def O.Facts : Prop :=
  (∀ «c» : ℕ, «c» < (3 : ℕ) → (Numerics.psd (438 : ℕ) fun «i» «j» : ℕ => (((Numerics.«GA» «c» «i» «j») - (∑ «k» ∈ Finset.range (438 : ℕ), ((Numerics.«GA» «c» «i» «k») * (Numerics.«GAM» «c» «j» «k»)))) - (if («i» = «j») then (0.000000000001 : ℝ) else (0 : ℝ))))) ∧
  (∀ «c» : ℕ, … (the rest restates the numerics in Lean)
section
open MeasureTheory QM Numerics Finset Real
noncomputable section
def nu (t : ℝ) (c : ℕ) : Space := !₂[t*RN c 0,t*RN c 1,t*RN c 2]
def rp (c : ℕ) : Space := !₂[RP c 0,RP c 1,RP c 2]
lemma dil_eq (t) : dilated t nuclei=[(4,nu t 0),(1,nu t 1),(2,nu t 2)] := by
  simp [dilated,nuclei]
  --> ⊢ t • !₂[-0.492, 48e-3, 0] = nu t 0 ∧ t • !₂[-2.955, -0.105, 0] = nu t 1 ∧ t • !₂[2.462, -44e-3, 0] = nu t 2
  refine ⟨?_,?_,?_⟩ <;> ext k <;> fin_cases k <;> simp [nu,RN]
lemma nrep_eq (t) : nuclearRepulsion (dilated t nuclei)=nrep t := by
  simp [dil_eq,nuclearRepulsion,nrep,dN,EuclideanSpace.norm_eq,Fin.sum_univ_three,sum_range_succ,nu]; /-> ⊢ 4 * 2 / √((t * RN 0 0 - t * RN 2 0) ^ 2 + (t * RN 0 1 - t * RN 2 1) ^ 2 + (t * RN 0 2 - t * RN 2 2) ^ 2) = 8 / √((t * RN 0 0 - t * RN 2 0) ^ 2 + (t * RN 0 1 - t * RN 2 1) ^ 2 + (t * RN 0 2 - t * RN 2 2) ^ 2) -/ norm_num
def fo := cb 1536 FF ch
@[fun_prop] lemma fo_t (a) : Trial (fo a) := cb_t ch_t a
lemma fld (h : O.Facts) (c b) (E : ℕ → ℝ) : ∑ k ∈ range (nh (fpar b%2)),HW c b k*(hsg (fpar b%2) (hr 0 k)*E (hr 0 k)+if hr 0 k=hr 1 k then 0 else hsg (fpar b%2) (hr 1 k)*E (hr 1 k))=∑ j ∈ range 1536,WW c b j*E j := by
  obtain ⟨u,v⟩ := h.2.2.2.2.2.2.1 (fpar b%2) (by omega)
  --> u : ∀ j < 1536, hid j < nh (fpar b % 2) ∨ hsg (fpar b % 2) j = 0
  --> v : ∀ h < nh (fpar b % 2), hr 0 h < 1536 ∧ hr 1 h < 1536 ∧ hid (hr 0 h) = h ∧ hid (hr 1 h) = h ∧ ∀ j < 1536, ¬hid j = h ∨ j = hr 0 h ∨ j = hr 1 h
  trans ∑ k ∈ range (nh (fpar b%2)),∑ j ∈ range 1536 with hid j=k,WW c b j*E j
  --> ⊢ … = ∑ k ∈ range (nh (fpar b % 2)), ∑ j ∈ range 1536 with hid j = k, WW c b j * E j
  · refine sum_congr rfl fun k hk => ?_
    --> k : ℕ;  hk : k ∈ range (nh (fpar b % 2))
    --> ⊢ HW c b k * (hsg (fpar b % 2) (hr 0 k) * E (hr 0 k) + if hr 0 k = hr 1 k then 0 else hsg (fpar b % 2) (hr 1 k) * E (hr 1 k)) = ∑ j ∈ range 1536 with hid j = k, WW c b j * E j
    obtain ⟨p,q,r,s,t⟩ := v k (mem_range.1 hk)
    --> p : hr 0 k < 1536;  q : hr 1 k < 1536;  r : hid (hr 0 k) = k;  s : hid (hr 1 k) = k
    --> t : ∀ j < 1536, ¬hid j = k ∨ j = hr 0 k ∨ j = hr 1 k
    have : (range 1536).filter (fun j => hid j=k)={hr 0 k,hr 1 k} := by
      ext j; simp only [mem_filter,mem_range,mem_insert,mem_singleton]
      --> j : ℕ  ⊢ j < 1536 ∧ hid j = k ↔ j = hr 0 k ∨ j = hr 1 k
      exact ⟨fun x => (t j x.1).resolve_left (not_not.2 x.2),by rintro (rfl|rfl); /-> ⊢ hr 0 k < 1536 ∧ hid (hr 0 k) = k -/ exacts [⟨p,r⟩,⟨q,s⟩]⟩
    rw [this]; split_ifs with e
    --> e : hr 0 k = hr 1 k
    --> ⊢ HW c b k * (hsg (fpar b % 2) (hr 0 k) * E (hr 0 k) + 0) = ∑ j ∈ {hr 0 k, hr 1 k}, WW c b j * E j
    · rw [e,pair_eq_singleton,sum_singleton,WW,s]; /-> ⊢ HW c b k * (hsg (fpar b % 2) (hr 1 k) * E (hr 1 k) + 0) = hsg (fpar b % 2) (hr 1 k) * HW c b k * E (hr 1 k) -/ ring
    --> e : ¬hr 0 k = hr 1 k  ⊢ HW c b k * (… + …) = ∑ j ∈ {hr 0 k, hr 1 k}, WW c b j * E j
    · rw [sum_pair e,WW,WW,r,s]; /-> ⊢ … = hsg (fpar b % 2) (hr 0 k) * HW c b k * E (hr 0 k) + hsg (fpar b % 2) (hr 1 k) * HW c b k * E (hr 1 k) -/ ring
  --> ⊢ ∑ k ∈ range (nh (fpar b % 2)), ∑ j ∈ range 1536 with hid j = k, WW c b j * E j = ∑ j ∈ range 1536, WW c b j * E j
  · rw [sum_fiberwise_eq_sum_filter]
    --> ⊢ ∑ i ∈ range 1536 with hid i ∈ range (nh (fpar b % 2)), WW c b i * E i = ∑ j ∈ range 1536, WW c b j * E j
    exact sum_filter_of_ne fun j hj n => mem_range.2 ((u j (mem_range.1 hj)).resolve_right fun z => n (by rw [WW,z]; /-> j : ℕ;  hj : j ∈ range 1536;  n : WW c b j * E j ≠ 0;  z : hsg (fpar b % 2) j = 0  ⊢ 0 * HW c b (hid j) * E j = 0 -/ ring))
lemma fl2 (h : O.Facts) (C : ℕ → ℕ → ℝ) (c a b) (E : ℕ → ℕ → ℝ) : cj 1536 C (WW c) E a b=∑ i ∈ range 1536,C a i*∑ k ∈ range (nh (fpar b%2)),HW c b k*(hsg (fpar b%2) (hr 0 k)*E i (hr 0 k)+if hr 0 k=hr 1 k then 0 else hsg (fpar b%2) (hr 1 k)*E i (hr 1 k)) :=
  sum_congr rfl fun i _ => congrArg _ (fld h c b (E i)).symm
lemma FFe : FF=WW 3 := rfl
lemma FSF_eq (h : O.Facts) (a b) : ∫ x,fo a x*fo b x=FSF a b := by
  rw [fo,cb_o fun _ _ => by fun_prop]; simp only [iS_eq,FFe,fl2 h]; /-> ⊢ ∑ i ∈ range 1536, WW 3 a i * ∑ k ∈ range (nh (fpar b % 2)), HW 3 b k * (hsg (fpar b % 2) (hr 0 k) * iS i (hr 0 k) + if hr 0 k = hr 1 k then 0 else hsg (fpar b % 2) (hr 1 k) * iS i (hr 1 k)) = FSF a b -/ rfl
def vb (c x : Space) := -7/‖x-c‖+1/2
@[fun_prop] lemma vb_w (c) : Weight (vb c) := by unfold vb; /-> ⊢ Weight fun x => -7 / ‖x - c‖ + 1 / 2 -/ fun_prop
def bch (c : Space) (i : ℕ) (x : Space) := tch i x+vb c x*ch i x
@[fun_prop] lemma bch_d (c i) : Decays₂ (bch c i) := by unfold bch vb; /-> ⊢ Decays₂ fun x => tch i x + (-7 / ‖x - c‖ + 1 / 2) * ch i x -/ fun_prop
lemma gb (c i) {u} (hu : Trial u) : form₁ (vb c) (ch i) u=∫ x,bch c i x*u x := green_ch i (vb_w c) hu
lemma B1_aux (c i j) : ∫ x,bch c i x*ch j x=iT i j-7*iV i j (c 0) (c 1) (c 2)+iS i j/2 := by
  have e (x) : bch c i x*ch j x=tch i x*ch j x-7*(1/‖x-c‖*(ch i x*ch j x))+ch i x*ch j x/2 := by unfold bch vb; /-> ⊢ (tch i x + (-7 / ‖x - c‖ + 1 / 2) * ch i x) * ch j x = … -/ ring
  simp (disch := fun_prop) only [e,integral_add,integral_sub,integral_const_mul,integral_div,iT_eq,iV_eq,iS_eq]
lemma B1_eq (c i j) : ∫ x,bch (nu 0.83 c) i x*ch j x=if j ≤ i then B1 c i j else B1 c j i := by
  split_ifs with h
  --> h : j ≤ i  ⊢ ∫ (x : Space), bch (nu 0.83 c) i x * ch j x = B1 c i j
  · rw [B1_aux,B1,if_pos h]; /-> ⊢ iT i j - 7 * iV i j ((nu 0.83 c).ofLp 0) ((nu 0.83 c).ofLp 1) ((nu 0.83 c).ofLp 2) + iS i j / 2 = iT i j - 7 * iV i j (0.83 * RN c 0) (0.83 * RN c 1) (0.83 * RN c 2) + tS i j / 2 -/ rfl
  --> h : ¬j ≤ i  ⊢ ∫ (x : Space), bch (nu 0.83 c) i x * ch j x = B1 c j i
  · rw [← gb _ _ (ch_t j),form₁_comm,gb _ _ (ch_t i),B1_aux,B1,if_pos (by omega)]; /-> ⊢ iT j i - 7 * iV j i ((nu 0.83 c).ofLp 0) ((nu 0.83 c).ofLp 1) ((nu 0.83 c).ofLp 2) + iS j i / 2 = iT j i - 7 * iV j i (0.83 * RN c 0) (0.83 * RN c 1) (0.83 * RN c 2) + tS j i / 2 -/ rfl
lemma B2_aux (c i j) : ∫ x,bch c i x*bch c j x=iTT i j-7*(iTV i j (c 0) (c 1) (c 2)+iTV j i (c 0) (c 1) (c 2))+49*iVV i j (c 0) (c 1) (c 2)+(∫ x,bch c i x*ch j x)-iS i j/4 := by
  have e (x) : bch c i x*bch c j x=tch i x*tch j x-7*(1/‖x-c‖*(ch i x*tch j x)+1/‖x-c‖*(ch j x*tch i x))+49*((1/‖x-c‖*ch i x)*(1/‖x-c‖*ch j x))+bch c i x*ch j x-ch i x*ch j x/4+(tch j x*ch i x-tch i x*ch j x)/2 := by unfold bch vb; /-> ⊢ (tch i x + (-7 / ‖x - c‖ + 1 / 2) * ch i x) * (tch j x + (-7 / ‖x - c‖ + 1 / 2) * ch j x) = … + (tch i x + (-7 / ‖x - c‖ + 1 / 2) * ch i x) * ch j x - ch i x * ch j x / 4 + … -/ ring
  have s : iT j i=iT i j := by
    have : form₁ (fun _ => 0) (ch j) (ch i)=form₁ (fun _ => 0) (ch i) (ch j) := by rw [form₁_comm]
    --> this : form₁ (fun x => 0) (ch j) (ch i) = form₁ (fun x => 0) (ch i) (ch j)
    simpa (disch := fun_prop) [form_ch] using this
  simp (disch := fun_prop) only [e,integral_add,integral_sub,integral_const_mul,integral_div,iTT_eq,iTV_eq,iVV_eq,iS_eq,iT_eq,s,sub_self,zero_div,add_zero]
lemma B2_eq (c i j) : (if j ≤ i then B2 c i j else B2 c j i)=(∫ x,bch (nu 0.83 c) i x*bch (nu 0.83 c) j x)+0.03*form₁ (vb (nu 0.83 c)) (ch i) (ch j) := by
  have k (i j) (h : j ≤ i) : B2 c i j=(∫ x,bch (nu 0.83 c) i x*bch (nu 0.83 c) j x)+0.03*form₁ (vb (nu 0.83 c)) (ch i) (ch j) := by
    rw [gb _ _ (ch_t j),B2_aux,B1_eq]; simp [B2,h,nu,tS]; ring
  split_ifs with h
  --> h : j ≤ i  ⊢ B2 c i j = …
  · exact k _ _ h
  --> h : ¬j ≤ i  ⊢ B2 c j i = …
  · rw [k j i (by omega),form₁_comm]; /-> ⊢ (∫ (x : Space), bch (nu 0.83 c) j x * bch (nu 0.83 c) i x) + … = (∫ (x : Space), bch (nu 0.83 c) i x * bch (nu 0.83 c) j x) + 3e-2 * form₁ (vb (nu 0.83 c)) (ch i) (ch j) -/ simp only [mul_comm]
lemma nuc_le (h : O.Facts) (c) (hc : c<3) {u} (hu : Trial u) : quad 438 (MM c) (fun a => ∫ x,fo a x*u x)≤form₁ (vb (nu 0.83 c)) u u+0.03*∫ x,u x*u x := by
  have hv := vb_w (nu 0.83 c)
  --> hv : Weight (vb (nu 0.83 c))
  have F := (isL2Form_form₁ hv).toIsForm
  --> F : IsForm Trial (form₁ (vb (nu 0.83 c)))
  have L := isForm_overlap (X:=Space)
  --> L : IsForm (fun f => MemLp f 2 volume) fun f g => ∫ (x : Space), f x * g x
  let D (p : (Space → ℝ)×(Space → ℝ)) := Trial p.1 ∧ MemLp p.2 2
  let Q (p q : (Space → ℝ)×(Space → ℝ)) := form₁ (vb (nu 0.83 c)) p.1 q.1+(∫ x,p.2 x*q.2 x)/0.03
  have hQ : IsForm D Q := ⟨⟨⟨F.zero,L.zero⟩,fun t f g a b => ⟨F.closed t _ _ a.1 b.1,L.closed t _ _ a.2 b.2⟩⟩,
    fun f g a b => by simp only [Q]; /-> f g : (Space → ℝ) × (Space → ℝ);  a : D f;  b : D g  ⊢ form₁ (vb (nu 0.83 c)) f.1 g.1 + (∫ (x : Space), f.2 x * g.2 x) / 3e-2 = form₁ (vb (nu 0.83 c)) g.1 f.1 + (∫ (x : Space), g.2 x * f.2 x) / 3e-2 -/ rw [F.symm _ _ a.1 b.1,L.symm _ _ a.2 b.2],
    fun p hp t f g a b => by
      --> p : (Space → ℝ) × (Space → ℝ);  hp : D p;  t : ℝ;  f g : (Space → ℝ) × (Space → ℝ);  a : D f;  b : D g
      --> ⊢ Q p (t • f + g) = t * Q p f + Q p g
      have x := F.linear _ hp.1 t _ _ a.1 b.1
      --> x : form₁ (vb (nu 0.83 c)) p.1 (t • f.1 + g.1) = t * form₁ (vb (nu 0.83 c)) p.1 f.1 + form₁ (vb (nu 0.83 c)) p.1 g.1
      have y := L.linear _ hp.2 t _ _ a.2 b.2
      --> y : (fun g => ∫ (x : Space), p.2 x * g x) (t • f.2 + g.2) = t * (fun g => ∫ (x : Space), p.2 x * g x) f.2 + (fun g => ∫ (x : Space), p.2 x * g x) g.2
      simp only [Q,Prod.fst_add,Prod.snd_add,Prod.smul_fst,Prod.smul_snd] at x y ⊢
      --> y : ∫ (x : Space), p.2 x * (t • f.2 + g.2) x = (t * ∫ (x : Space), p.2 x * f.2 x) + ∫ (x : Space), p.2 x * g.2 x
      --> ⊢ form₁ (vb (nu 0.83 c)) p.1 (t • f.1 + g.1) + (∫ (x : Space), p.2 x * (t • f.2 + g.2) x) / 3e-2 = t * (form₁ (vb (nu 0.83 c)) p.1 f.1 + (∫ (x : Space), p.2 x * f.2 x) / 3e-2) + (form₁ (vb (nu 0.83 c)) p.1 g.1 + (∫ (x : Space), p.2 x * g.2 x) / 3e-2)
      rw [x,y]; /-> ⊢ t * form₁ (vb (nu 0.83 c)) p.1 f.1 + form₁ (vb (nu 0.83 c)) p.1 g.1 + ((t * ∫ (x : Space), p.2 x * f.2 x) + ∫ (x : Space), p.2 x * g.2 x) / 3e-2 = … -/ ring⟩
  have hi : IndexLE D (fun f => Q f f) 91 := by
    obtain ⟨l,hl⟩ := hcount (nu 0.83 c)
    --> l : (Space → ℝ) →ₗ[ℝ] Fin 91 → ℝ
    --> hl : ∀ (f : Space → ℝ), Trial f → l f = 0 → 0 ≤ (fun f => form₁ (fun x => -7 / ‖x - nu 0.83 c‖) f f - -1 / 2 * ∫ (x : Space), f x ^ 2) f
    refine ⟨l.comp (LinearMap.fst _ _ _),fun ⟨f,g⟩ hf z => ?_⟩
    --> x✝ : (Space → ℝ) × (Space → ℝ);  f g : Space → ℝ;  hf : D (f, g)
    --> z : (l ∘ₗ LinearMap.fst ℝ (Space → ℝ) (Space → ℝ)) (f, g) = 0  ⊢ 0 ≤ (fun f => Q f f) (f, g)
    have t : Trial f := hf.1
    have a := hl f t z
    --> a : 0 ≤ (fun f => form₁ (fun x => -7 / ‖x - nu 0.83 c‖) f f - -1 / 2 * ∫ (x : Space), f x ^ 2) f
    have b : 0≤(∫ x,g x*g x)/0.03 := div_nonneg (integral_nonneg fun _ => mul_self_nonneg _) (by norm_num)
    simp (disch := fun_prop) only [Q,form₁_eq] at a ⊢
    --> a : 0 ≤ (∑ k, (∫ (x : Space), pd (unit k) f x * pd (unit k) f x) / 2 + ∫ (x : Space), -7 / ‖x - nu 0.83 c‖ * (f x * f x)) - -1 / 2 * ∫ (x : Space), f x ^ 2
    --> ⊢ 0 ≤ (∑ k, (∫ (x : Space), pd (unit k) f x * pd (unit k) f x) / 2 + ∫ (x : Space), vb (nu 0.83 c) x * (f x * f x)) + (∫ (x : Space), g x * g x) / 3e-2
    simp (disch := fun_prop) only [vb,add_mul,integral_add,integral_const_mul,sq] at a ⊢
    --> a : 0 ≤ … - -1 / 2 * ∫ (x : Space), f x * f x
    --> ⊢ 0 ≤ … + ((∫ (a : Space), -7 / ‖a - nu 0.83 c‖ * (f a * f a)) + 1 / 2 * ∫ (a : Space), f a * f a) + (∫ (x : Space), g x * g x) / 3e-2
    linarith
  let w := cb 1536 (WW c) ch
  let b := cb 1536 (WW c) (bch (nu 0.83 c))
  have wt (a) : Trial (w a) := cb_t ch_t a
  have bt (a) : Decays₂ (b a) := by unfold b cb; /-> ⊢ Decays₂ fun x => ∑ i ∈ range 1536, WW c a i * bch (nu 0.83 c) i x -/ fun_prop
  have gr (a) : form₁ (vb (nu 0.83 c)) (w a) u=∫ x,b a x*u x := by
    have := form₁_sum_sum hv (range 1536) (range 1) (WW c a) (fun _ => 1) (fun i _ => ch_t i) (fun _ _ => hu)
    --> this : (form₁ (vb (nu 0.83 c)) (fun x => ∑ i ∈ range 1536, WW c a i * ch i x) fun x => ∑ j ∈ range 1, 1 * u x) = ∑ i ∈ range 1536, ∑ j ∈ range 1, WW c a i * form₁ (vb (nu 0.83 c)) (ch i) u * 1
    simp only [sum_range_one,one_mul,mul_one,gb _ _ hu] at this
    --> this : (form₁ (vb (nu 0.83 c)) … fun x => u x) = ∑ x ∈ range 1536, WW c a x * ∫ (x_1 : Space), bch (nu 0.83 c) x x_1 * u x_1
    refine this.trans ?_
    --> ⊢ ∑ x ∈ range 1536, WW c a x * ∫ (x_1 : Space), bch (nu 0.83 c) x x_1 * u x_1 = ∫ (x : Space), b a x * u x
    simp (disch := fun_prop) only [b,cb,sum_mul,mul_assoc,integral_finsetSum,integral_const_mul]
  have e1 (i j) : ∫ x,b i x*fo j x=WBF c i j := by
    simp only [b,fo]; rw [cb_o fun _ _ => by fun_prop]; simp only [B1_eq,FFe,fl2 h]; /-> ⊢ ∑ i_1 ∈ range 1536, WW c i i_1 * ∑ k ∈ range (nh (fpar j % 2)), HW 3 j k * ((hsg (fpar j % 2) (hr 0 k) * if hr 0 k ≤ i_1 then B1 c i_1 (hr 0 k) else B1 c (hr 0 k) i_1) + if hr 0 k = hr 1 k then 0 else hsg (fpar j % 2) (hr 1 k) * if hr 1 k ≤ i_1 then B1 c i_1 (hr 1 k) else B1 c (hr 1 k) i_1) = WBF c i j -/ rfl
  have e2 (i j) : ∑ k ∈ range 1536,WW c i k*BW c j k=(∫ x,b i x*b j x)+0.03*form₁ (vb (nu 0.83 c)) (w i) (w j) := by
    simp only [b,w]; rw [cb_o fun _ _ => by fun_prop]; unfold cb
    --> ⊢ … = cj 1536 (WW c) (WW c) (fun i j => ∫ (x : Space), bch (nu 0.83 c) i x * bch (nu 0.83 c) j x) i j + 3e-2 * form₁ (vb (nu 0.83 c)) (fun x => ∑ i_1 ∈ range 1536, WW c i i_1 * ch i_1 x) fun x => ∑ i ∈ range 1536, WW c j i * ch i x
    rw [form₁_sum_sum hv _ _ _ _ (fun i _ => ch_t i) (fun i _ => ch_t i)]
    --> ⊢ … = … + 3e-2 * ∑ i_1 ∈ range 1536, ∑ j_1 ∈ range 1536, WW c i i_1 * form₁ (vb (nu 0.83 c)) (ch i_1) (ch j_1) * WW c j j_1
    have bw (b i : ℕ) : BW c b i=∑ j ∈ range 1536,WW c b j*(if j ≤ i then B2 c i j else B2 c j i) := fld h c b fun j => if j ≤ i then B2 c i j else B2 c j i
    simp only [bw,B2_eq,cj,mul_sum,← sum_add_distrib]
    --> ⊢ ∑ x ∈ range 1536, ∑ i_1 ∈ range 1536, WW c i x * (WW c j i_1 * ((∫ (x_1 : Space), bch (nu 0.83 c) x x_1 * bch (nu 0.83 c) i_1 x_1) + 3e-2 * form₁ (vb (nu 0.83 c)) (ch x) (ch i_1))) = ∑ x ∈ range 1536, ∑ x_1 ∈ range 1536, (WW c i x * (WW c j x_1 * ∫ (x_2 : Space), bch (nu 0.83 c) x x_2 * bch (nu 0.83 c) x_1 x_2) + 3e-2 * (WW c i x * form₁ (vb (nu 0.83 c)) (ch x) (ch x_1) * WW c j x_1))
    exact sum_congr rfl fun _ _ => sum_congr rfl fun _ _ => by ring
  clear_value w b
  have := indef hQ hi (e := fun a => (w a,fun x => fo a x-b a x)) (fun a => ⟨wt a,Decays₂.memLp (by dsimp only; fun_prop)⟩) (G:=GA c) (M:=MM c) (n:=438) (Z:=ZN c) (fun i j => by
    --> i j : ℕ  ⊢ Q (w i, fun x => fo i x - b i x) (w j, fun x => fo j x - b j x) = GA c i j
    simp (disch := fun_prop) only [Q,GA,e2,mul_sub,sub_mul,integral_sub,mul_comm (fo _ _) (b _ _),e1,FSF_eq h]; /-> ⊢ form₁ (vb (nu 0.83 c)) (w i) (w j) + (FSF i j - WBF c i j - (WBF c j i - ∫ (a : Space), b i a * b j a)) / 3e-2 = ((∫ (x : Space), b i x * b j x) + 3e-2 * form₁ (vb (nu 0.83 c)) (w i) (w j) - WBF c i j - WBF c j i + FSF i j) / 3e-2 -/ ring)
    (h.1 c hc) (h.2.2.1 c hc) (u:=(u,fun x => 0.03*u x)) ⟨hu,Decays₂.memLp (by dsimp only; /-> ⊢ Decays₂ fun x => 3e-2 * u x -/ fun_prop)⟩
  --> this : (quad 438 (MM c) fun i => Q (w i, fun x => fo i x - b i x) (u, fun x => 3e-2 * u x)) ≤ Q (u, fun x => 3e-2 * u x) (u, fun x => 3e-2 * u x)
  refine le_trans (le_of_eq (quad_cg (fun _ _ _ _ => rfl) fun a _ => ?_)) (this.trans_eq ?_)
  --> a : ℕ;  x✝ : a < 438
  --> ⊢ ∫ (x : Space), fo a x * u x = Q (w a, fun x => fo a x - b a x) (u, fun x => 3e-2 * u x)
  · simp only [Q,gr,mul_left_comm _ (0.03:ℝ),integral_const_mul]
    --> ⊢ ∫ (x : Space), fo a x * u x = (∫ (x : Space), b a x * u x) + (3e-2 * ∫ (a_1 : Space), (fo a a_1 - b a a_1) * u a_1) / 3e-2
    simp (disch := fun_prop) only [sub_mul,integral_sub]; /-> ⊢ ∫ (x : Space), fo a x * u x = (∫ (x : Space), b a x * u x) + 3e-2 * ((∫ (a_1 : Space), fo a a_1 * u a_1) - ∫ (a_1 : Space), b a a_1 * u a_1) / 3e-2 -/ ring
  --> ⊢ Q (u, fun x => 3e-2 * u x) (u, fun x => 3e-2 * u x) = …
  · have e (x) : 0.03*u x*(0.03*u x)=0.0009*(u x*u x) := by ring
    simp only [Q,e,integral_const_mul]; /-> ⊢ form₁ (vb (nu 0.83 c)) u u + (9e-4 * ∫ (a : Space), u a * u a) / 3e-2 = form₁ (vb (nu 0.83 c)) u u + 3e-2 * ∫ (a : Space), u a * u a -/ ring
def kg (x y : Space) := exp (-0.0125*‖x-y‖^2)
@[fun_prop] lemma kg_t (c) : Trial fun x => kg x c := by unfold kg; /-> ⊢ Trial fun x => rexp (-125e-4 * ‖x - c‖ ^ 2) -/ fun_prop (disch := positivity)
lemma scr_le (h : O.Facts) (c) (hc : c<3) {u} (hu : Trial u) : quad 438 (MM (c+3)) (fun a => ∫ x,fo a x*u x)≤∫ x,kg x (rp c)*(u x*u x) := by
  have p (i j) : 0<pp i j+ -0.0125 := by unfold pp; /-> ⊢ 0 < ex i + ex j + -125e-4 -/ linarith [ex_ge i,ex_ge j]
  have e (i j) : ∫ x,(kg x (rp c))⁻¹*(ch i x*ch j x)=tG c i j := by
    simp only [kg,← exp_neg,← neg_mul]; /-> ⊢ ∫ (x : Space), rexp (- -125e-4 * ‖x - rp c‖ ^ 2) * (ch i x * ch j x) = tG c i j -/ exact iG_eq i j (rp c) (p i j)
  have I (i j) : Integrable fun x => (kg x (rp c))⁻¹*(ch i x*ch j x) := .of_integral_ne_zero (by
    --> i j : ℕ  ⊢ ∫ (a : Space), (kg a (rp c))⁻¹ * (ch i a * ch j a) ≠ 0
    rw [e,tG,iG,Kf]; have := p i j; /-> this : 0 < pp i j + -125e-4  ⊢ (∏ k ∈ range 3, rexp (-mu i j * (prim i k - prim j k) ^ 2)) * √(π / (pp i j + -125e-4)) ^ 3 * rexp (-(pp i j * -125e-4 / (pp i j + -125e-4)) * rr i j (RP c 0) (RP c 1) (RP c 2)) ≠ 0 -/ positivity)
  refine inv_le2 (G:=GB c) (h.2.1 c hc) fun d => ?_
  --> d : ℕ → ℝ  ⊢ (2 * ∑ i ∈ range 438, d i * ∫ (x : Space), fo i x * u x) - quad 438 (GB c) d ≤ …
  have := bazley (W:=fun x => kg x (rp c)) (f:=u) (g:=fo) (n:=438) (.of_forall fun _ => exp_pos _) (by fun_prop) (fun _ _ => by fun_prop) (fun _ _ _ _ => (cb_w I).2) d
  --> this : (2 * ∑ i ∈ range 438, d i * ∫ (x : Space), fo i x * u x) - quad 438 (fun i j => ∫ (x : Space), (kg x (rp c))⁻¹ * (fo i x * fo j x)) d ≤ ∫ (x : Space), kg x (rp c) * u x ^ 2
  have k (i j) : ∫ x,(kg x (rp c))⁻¹*(fo i x*fo j x)=GB c i j := by rw [fo,(cb_w I).1]; simp only [e,FFe,fl2 h]; /-> ⊢ ∑ i_1 ∈ range 1536, WW 3 i i_1 * ∑ k ∈ range (nh (fpar j % 2)), HW 3 j k * (hsg (fpar j % 2) (hr 0 k) * tG c i_1 (hr 0 k) + if hr 0 k = hr 1 k then 0 else hsg (fpar j % 2) (hr 1 k) * tG c i_1 (hr 1 k)) = GB c i j -/ rfl
  simpa only [k,sq] using this
def vone (x : Space) := -4*(1/‖x-nu 0.83 0‖)+ -1*(1/‖x-nu 0.83 1‖)+ -2*(1/‖x-nu 0.83 2‖)+0.452*(kg x (rp 0)+kg x (rp 1)+kg x (rp 2))
@[fun_prop] lemma vone_w : Weight vone := by unfold vone; /-> ⊢ Weight fun x => -4 * (1 / ‖x - nu 0.83 0‖) + -1 * (1 / ‖x - nu 0.83 1‖) + -2 * (1 / ‖x - nu 0.83 2‖) + 0.452 * (kg x (rp 0) + kg x (rp 1) + kg x (rp 2)) -/ fun_prop
lemma sum_cut {m n} (h : m≤n) (f : ℕ → ℝ) : ∑ i ∈ range n,(if i < m then f i else 0)=∑ i ∈ range m,f i := by
  rw [← sum_filter]; congr 1; ext i; simp; omega
lemma fo_eq (o : O.Facts) {a} (h : a<84) : fo a=cb 84 Cf ch a := by
  ext x; simp only [fo,cb]; rw [← sum_cut (show 84≤1536 by omega)]; /-> x : Space  ⊢ ∑ i ∈ range 1536, FF a i * ch i x = ∑ i ∈ range 1536, if i < 84 then Cf a i * ch i x else 0 -/ exact sum_congr rfl fun i hi => by rw [o.2.2.2.2.2.1 a h i (mem_range.1 hi),ite_mul,zero_mul]
lemma onebody (h : O.Facts) {u} (hu : Trial u) : quad 84 hone (fun a => ∫ x,fo a x*u x)≤form₁ vone u u+0.53*∫ x,u x^2 := by
  have q := quad_le h.2.2.2.1 (fun a => ∫ x,fo a x*u x)
  --> q : (quad 438 (fun i j => if i < 84 then if j < 84 then hone i j else 0 else 0) fun a => ∫ (x : Space), fo a x * u x) ≤ quad 438 (fun i j => 4 / 7 * MM 0 i j + 1 / 7 * MM 1 i j + 2 / 7 * MM 2 i j + 0.452 * (MM 3 i j + MM 4 i j + MM 5 i j)) fun a => ∫ (x : Space), fo a x * u x
  have e (x) : quad 438 (fun i j => if i<84 then if j<84 then hone i j else 0 else 0) x=quad 84 hone x := by
    simp only [quad,mul_ite,ite_mul,mul_zero,zero_mul,sum_ite_irrel,sum_const_zero,sum_cut (show 84≤438 by omega)]
  simp only [e,quad_add,quad_mul] at q
  --> q : (quad 84 hone …) ≤ (((4 / 7 * quad 438 (MM 0) …) + 1 / 7 * quad 438 (MM 1) fun a => ∫ (x : Space), fo a x * u x) + 2 / 7 * quad 438 (MM 2) fun a => ∫ (x : Space), fo a x * u x) + 0.452 * (((quad 438 (MM 3) fun a => ∫ (x : Space), fo a x * u x) + quad 438 (MM 4) fun a => ∫ (x : Space), fo a x * u x) + quad 438 (MM 5) fun a => ∫ (x : Space), fo a x * u x)
  have a := nuc_le h 0 (by omega) hu
  --> a : (quad 438 (MM 0) fun a => ∫ (x : Space), fo a x * u x) ≤ form₁ (vb (nu 0.83 0)) u u + 3e-2 * ∫ (x : Space), u x * u x
  have b := nuc_le h 1 (by omega) hu
  --> b : (quad 438 (MM 1) fun a => ∫ (x : Space), fo a x * u x) ≤ form₁ (vb (nu 0.83 1)) u u + 3e-2 * ∫ (x : Space), u x * u x
  have c := nuc_le h 2 (by omega) hu
  --> c : (quad 438 (MM 2) fun a => ∫ (x : Space), fo a x * u x) ≤ form₁ (vb (nu 0.83 2)) u u + 3e-2 * ∫ (x : Space), u x * u x
  simp (disch := fun_prop) only [form₁_eq] at a b c ⊢
  --> a : … ≤ (∑ k, (∫ (x : Space), pd (unit k) u x * pd (unit k) u x) / 2 + ∫ (x : Space), vb (nu 0.83 0) x * (u x * u x)) + 3e-2 * ∫ (x : Space), u x * u x
  --> b : … ≤ (∑ k, (∫ (x : Space), pd (unit k) u x * pd (unit k) u x) / 2 + ∫ (x : Space), vb (nu 0.83 1) x * (u x * u x)) + 3e-2 * ∫ (x : Space), u x * u x
  --> c : … ≤ (∑ k, (∫ (x : Space), pd (unit k) u x * pd (unit k) u x) / 2 + ∫ (x : Space), vb (nu 0.83 2) x * (u x * u x)) + 3e-2 * ∫ (x : Space), u x * u x
  --> ⊢ … ≤ (∑ k, (∫ (x : Space), pd (unit k) u x * pd (unit k) u x) / 2 + ∫ (x : Space), vone x * (u x * u x)) + 0.53 * ∫ (x : Space), u x ^ 2
  have v (c x) : vb c x= -7*(1/‖x-c‖)+1/2 := by unfold vb; /-> ⊢ -7 / ‖x - c‖ + 1 / 2 = -7 * (1 / ‖x - c‖) + 1 / 2 -/ ring
  simp (disch := fun_prop) only [v,vone,add_mul,mul_assoc,integral_add,integral_const_mul,sq] at a b c ⊢
  --> a : … ≤ … + ((-7 * ∫ (a : Space), 1 / ‖a - nu 0.83 0‖ * (u a * u a)) + 1 / 2 * ∫ (a : Space), u a * u a) + 3e-2 * ∫ (a : Space), u a * u a
  --> b : … ≤ … + ((-7 * ∫ (a : Space), 1 / ‖a - nu 0.83 1‖ * (u a * u a)) + 1 / 2 * ∫ (a : Space), u a * u a) + 3e-2 * ∫ (a : Space), u a * u a
  --> c : … ≤ … + ((-7 * ∫ (a : Space), 1 / ‖a - nu 0.83 2‖ * (u a * u a)) + 1 / 2 * ∫ (a : Space), u a * u a) + 3e-2 * ∫ (a : Space), u a * u a
  --> ⊢ … ≤ … + ((((-4 * ∫ (a : Space), 1 / ‖a - nu 0.83 0‖ * (u a * u a)) + -1 * ∫ (a : Space), 1 / ‖a - nu 0.83 1‖ * (u a * u a)) + -2 * ∫ (a : Space), 1 / ‖a - nu 0.83 2‖ * (u a * u a)) + 0.452 * (((∫ (a : Space), kg a (rp 0) * (u a * u a)) + ∫ (a : Space), kg a (rp 1) * (u a * u a)) + ∫ (a : Space), kg a (rp 2) * (u a * u a))) + 0.53 * ∫ (x : Space), u x * u x
  linarith [scr_le h 0 (by omega) hu,scr_le h 1 (by omega) hu,scr_le h 2 (by omega) hu]
end
end

-- Module S
section
open MeasureTheory QM Numerics Finset Real
noncomputable section
open QM.SpinOrbitals
def s2 (F : ℕ → ℕ → ℝ) := ∑ p ∈ range 84,∑ q ∈ range 84,F p q
def s4 (F : ℕ → ℕ → ℕ → ℕ → ℝ) := s2 fun p q => s2 (F p q)
lemma s2c {F G : ℕ → ℕ → ℝ} (h : ∀ p<84,∀ q<84,F p q=G p q) : s2 F=s2 G := sum_congr rfl fun p a => sum_congr rfl fun q b => h p (mem_range.1 a) q (mem_range.1 b)
lemma s4c {F G : ℕ → ℕ → ℕ → ℕ → ℝ} (h : ∀ p q r s,F p q r s=G p q r s) : s4 F=s4 G := congrArg s4 (by ext; /-> x✝³ x✝² x✝¹ x✝ : ℕ  ⊢ F x✝³ x✝² x✝¹ x✝ = G x✝³ x✝² x✝¹ x✝ -/ apply h)
lemma w12 (F) : s4 F=s4 fun p q r s => F q p r s := by unfold s4 s2; /-> ⊢ ∑ p ∈ range 84, ∑ q ∈ range 84, (fun p q => ∑ p_1 ∈ range 84, ∑ q_1 ∈ range 84, F p q p_1 q_1) p q = ∑ p ∈ range 84, ∑ q ∈ range 84, (fun p q => ∑ p_1 ∈ range 84, ∑ q_1 ∈ range 84, (fun p q r s => F q p r s) p q p_1 q_1) p q -/ exact sum_comm
lemma w23 (F) : s4 F=s4 fun p q r s => F p r q s := by unfold s4 s2; /-> ⊢ ∑ p ∈ range 84, ∑ q ∈ range 84, (fun p q => ∑ p_1 ∈ range 84, ∑ q_1 ∈ range 84, F p q p_1 q_1) p q = ∑ p ∈ range 84, ∑ q ∈ range 84, (fun p q => ∑ p_1 ∈ range 84, ∑ q_1 ∈ range 84, (fun p q r s => F p r q s) p q p_1 q_1) p q -/ exact sum_congr rfl fun _ _ => sum_comm
lemma w34 (F) : s4 F=s4 fun p q r s => F p q s r := s2c fun _ _ _ _ => sum_comm
lemma s2s (n) (F : ℕ → ℕ → ℕ → ℝ) : s2 (fun p q => ∑ k ∈ range n,F p q k)=∑ k ∈ range n,s2 fun p q => F p q k := by
  simp only [s2]; rw [sum_comm (s:=range n)]; /-> ⊢ ∑ x ∈ range 84, ∑ x_1 ∈ range 84, ∑ k ∈ range n, F x x_1 k = ∑ y ∈ range 84, ∑ x ∈ range n, ∑ x_1 ∈ range 84, F y x_1 x -/ exact sum_congr rfl fun _ _ => sum_comm
lemma s4i (c : ℕ → ℕ → ℝ) (u v : ℕ → ℕ → Fock) : s4 (fun p q r s => c p q*c r s*inner ℝ (u p q) (v r s))=inner ℝ (∑ p ∈ range 84,∑ q ∈ range 84,c p q • u p q) (∑ p ∈ range 84,∑ q ∈ range 84,c p q • v p q) := by
  simp only [sum_inner,real_inner_smul_left]; /-> ⊢ … = ∑ x ∈ range 84, ∑ x_1 ∈ range 84, c x x_1 * inner ℝ (u x x_1) … -/ simp only [s4,s2,inner_sum,real_inner_smul_right,mul_sum,mul_assoc]
lemma s4a (F G : ℕ → ℕ → ℕ → ℕ → ℝ) : s4 (fun p q r s => F p q r s+G p q r s)=s4 F+s4 G := by simp only [s4,s2,sum_add_distrib]
lemma s4b (F G : ℕ → ℕ → ℕ → ℕ → ℝ) : s4 (fun p q r s => F p q r s-G p q r s)=s4 F-s4 G := by simp only [s4,s2,sum_sub_distrib]
lemma s4m (F : ℕ → ℕ → ℕ → ℕ → ℝ) (a : ℝ) : s4 (fun p q r s => F p q r s*a)=s4 F*a := by simp only [s4,s2,sum_mul]
lemma s4p (n) (L : ℕ → ℕ → ℕ → ℝ) (u : ℕ → ℕ → Fock) : 0≤ s4 fun p q r s => (∑ k ∈ range n,L p q k*L r s k)*inner ℝ (u p q) (u r s) := by
  simp only [s4,sum_mul,s2s]
  --> ⊢ 0 ≤ ∑ k ∈ range n, s2 fun p q => s2 fun p_1 q_1 => L p q k * L p_1 q_1 k * inner ℝ (u p q) (u p_1 q_1)
  exact sum_nonneg fun k _ => real_inner_self_nonneg.trans_eq (s4i (L · · k) u u).symm
lemma s4d (F : ℕ → ℕ → ℕ → ℕ → ℝ) (g : ℕ → ℕ → ℝ) : s4 (fun p q r s => F p q r s*δ q s*g p r)=s2 fun p r => (∑ q ∈ range 84,F p q r q)*g p r := by
  rw [w23]; refine s2c fun p _ r _ => ?_
  --> p : ℕ;  x✝¹ : p < 84;  r : ℕ;  x✝ : r < 84
  --> ⊢ s2 ((fun p q r s => F p r q s * δ r s * g p q) p r) = (∑ q ∈ range 84, F p q r q) * g p r
  rw [sum_mul]; refine sum_congr rfl fun q hq => ?_
  --> q : ℕ;  hq : q ∈ range 84
  --> ⊢ ∑ q_1 ∈ range 84, (fun p q r s => F p r q s * δ r s * g p q) p r q q_1 = F p q r q * g p r
  simp [δ,mem_range.1 hq]
variable (m : SpinOrbitals (·%2) (spinCount 6 3))
def ga (p q : ℕ) := ∑ a ∈ range 2,m.γ (2*p+a) (2*q+a)
def Ga (p q r s : ℕ) := ∑ a ∈ range 2,∑ b ∈ range 2,m.Γ (2*p+a) (2*q+b) (2*r+a) (2*s+b)
lemma ga_s (p q) : ga m p q=ga m q p := sum_congr rfl fun _ _ => m.γ_comm _ _
lemma Ga_s (p q r s) : Ga m p q r s=Ga m q p s r := by
  rw [Ga,sum_comm,Ga]; congr! 2; rw [m.Γ_swap_left,m.Γ_swap_right,neg_neg]
lemma dd (p q : ℕ) : δ (2*p) (2*q)=δ p q ∧ δ (2*p+1) (2*q+1)=δ p q ∧ δ (2*p) (2*q+1)=0 ∧ δ (2*p+1) (2*q)=0 := by
  simp [δ]; try omega
lemma sos : 0≤Y0+s2 (fun p q => Y1 p q*ga m p q)+s4 fun p q r s => Y2 p q r s*Ga m p q r s := by
  let E (a b p q : ℕ) := m.c (2*q+b) (m.a (2*p+a) m.Ψ)
  let C (a b p q : ℕ) := m.c (2*p+a) (m.c (2*q+b) m.Ψ)
  have h0 : 0≤(∑ k ∈ range 100,lc k^2)+2*s2 (fun p q => (∑ k ∈ range 100,lc k*LG 0 p q k)*ga m p q)+s4 fun p q r s => ZG 0 p q r s*inner ℝ (E 0 0 p q+E 1 1 p q) (E 0 0 r s+E 1 1 r s) := by
    simp only [ZG,s4,sum_mul,s2s]
    --> ⊢ 0 ≤ (∑ k ∈ range 100, lc k ^ 2 + 2 * ∑ k ∈ range 100, s2 fun p q => lc k * LG 0 p q k * ga m p q) + ∑ k ∈ range 100, s2 fun p q => s2 fun p_1 q_1 => LG 0 p q k * LG 0 p_1 q_1 k * inner ℝ (E 0 0 p q + E 1 1 p q) (E 0 0 p_1 q_1 + E 1 1 p_1 q_1)
    rw [mul_sum,← sum_add_distrib,← sum_add_distrib]; refine sum_nonneg fun k _ => ?_
    --> k : ℕ;  x✝ : k ∈ range 100  ⊢ 0 ≤ (lc k ^ 2 + 2 * …) + …
    have a := s4i (LG 0 · · k) (fun p q => E 0 0 p q+E 1 1 p q) (fun p q => E 0 0 p q+E 1 1 p q)
    --> a : (s4 fun p q r s => LG 0 p q k * LG 0 r s k * inner ℝ (E 0 0 p q + E 1 1 p q) (E 0 0 r s + E 1 1 r s)) = inner ℝ (∑ p ∈ range 84, ∑ q ∈ range 84, LG 0 p q k • (E 0 0 p q + E 1 1 p q)) (∑ p ∈ range 84, ∑ q ∈ range 84, LG 0 p q k • (E 0 0 p q + E 1 1 p q))
    have b : s2 (fun p q => lc k*LG 0 p q k*ga m p q)=lc k*inner ℝ (∑ p ∈ range 84,∑ q ∈ range 84,LG 0 p q k • (E 0 0 p q+E 1 1 p q)) m.Ψ := by
      have e (p q) : inner ℝ (E 0 0 p q+E 1 1 p q) m.Ψ=ga m p q := by simp [E,inner_add_left,m.adjoint,ga,sum_range_succ,γ]
      simp only [sum_inner,real_inner_smul_left,e,s2,mul_sum,mul_assoc]
    simp only [s4] at a
    --> a : (s2 fun p q => s2 fun r s => …) = …
    rw [a,b]
    --> ⊢ 0 ≤ lc k ^ 2 + 2 * (lc k * inner ℝ (∑ p ∈ range 84, ∑ q ∈ range 84, LG 0 p q k • (E 0 0 p q + E 1 1 p q)) m.Ψ) + inner ℝ (∑ p ∈ range 84, ∑ q ∈ range 84, LG 0 p q k • (E 0 0 p q + E 1 1 p q)) (∑ p ∈ range 84, ∑ q ∈ range 84, LG 0 p q k • (E 0 0 p q + E 1 1 p q))
    generalize (∑ p ∈ range 84,∑ q ∈ range 84,LG 0 p q k • (E 0 0 p q+E 1 1 p q))=v
    --> v : Fock  ⊢ 0 ≤ lc k ^ 2 + 2 * (lc k * inner ℝ v m.Ψ) + inner ℝ v v
    have := real_inner_self_nonneg (x:=v+lc k • m.Ψ)
    --> this : 0 ≤ inner ℝ (v + lc k • m.Ψ) (v + lc k • m.Ψ)
    simp only [real_inner_add_add_self,real_inner_smul_left,real_inner_smul_right,m.normal] at this
    --> this : 0 ≤ inner ℝ v v + 2 * (lc k * inner ℝ v m.Ψ) + lc k * (lc k * 1)
    linarith
  rw [s4c (G:=fun p q r s => ZG 0 p q r s*δ q s*ga m p r+ZG 0 p q r s*Ga m p s q r) fun p q r s => by
    --> p q r s : ℕ
    --> ⊢ ZG 0 p q r s * inner ℝ (E 0 0 p q + E 1 1 p q) (E 0 0 r s + E 1 1 r s) = ZG 0 p q r s * δ q s * ga m p r + ZG 0 p q r s * Ga m p s q r
    simp only [E,inner_add_left,inner_add_right,m.G,ga,Ga,sum_range_succ,sum_range_zero,add_zero,dd,m.Γ_swap_right _ _ (2*r),m.Γ_swap_right _ _ (2*r+1)]; ring] at h0
  --> h0 : 0 ≤ … + s4 fun p q r s => ZG 0 p q r s * δ q s * ga m p r + ZG 0 p q r s * Ga m p s q r
  have P := s4p 100 (LG 1)
  --> P : ∀ (u : ℕ → ℕ → Fock), 0 ≤ s4 fun p q r s => (∑ k ∈ range 100, LG 1 p q k * LG 1 r s k) * inner ℝ (u p q) (u r s)
  have h1 := add_nonneg (P fun p q => E 0 0 p q-E 1 1 p q) (mul_nonneg (add_nonneg (P (E 0 1)) (P (E 1 0))) zero_le_two)
  --> h1 : 0 ≤ (s4 fun p q r s => (∑ k ∈ range 100, LG 1 p q k * LG 1 r s k) * inner ℝ (E 0 0 p q - E 1 1 p q) (E 0 0 r s - E 1 1 r s)) + ((s4 fun p q r s => (∑ k ∈ range 100, LG 1 p q k * LG 1 r s k) * inner ℝ (E 0 1 p q) (E 0 1 r s)) + s4 fun p q r s => (∑ k ∈ range 100, LG 1 p q k * LG 1 r s k) * inner ℝ (E 1 0 p q) (E 1 0 r s)) * 2
  simp only [← s4a,← s4m] at h1
  --> h1 : 0 ≤ s4 fun p q r s => … + (… + …) * 2
  rw [s4c (G:=fun p q r s => ZG 1 p q r s*δ q s*ga m p r*3-ZG 1 p q r s*Ga m p s q r-ZG 1 p q r s*Ga m p s r q*2) fun p q r s => by
    --> p q r s : ℕ
    --> ⊢ (∑ k ∈ range 100, LG 1 p q k * LG 1 r s k) * inner ℝ (E 0 0 p q - E 1 1 p q) (E 0 0 r s - E 1 1 r s) + ((∑ k ∈ range 100, LG 1 p q k * LG 1 r s k) * inner ℝ (E 0 1 p q) (E 0 1 r s) + (∑ k ∈ range 100, LG 1 p q k * LG 1 r s k) * inner ℝ (E 1 0 p q) (E 1 0 r s)) * 2 = ZG 1 p q r s * δ q s * ga m p r * 3 - ZG 1 p q r s * Ga m p s q r - ZG 1 p q r s * Ga m p s r q * 2
    rw [← ZG]
    --> ⊢ ZG 1 p q r s * … + (ZG 1 p q r s * inner ℝ (E 0 1 p q) (E 0 1 r s) + ZG 1 p q r s * inner ℝ (E 1 0 p q) (E 1 0 r s)) * 2 = …
    simp only [E,inner_sub_left,inner_sub_right,m.G,ga,Ga,sum_range_succ,sum_range_zero,add_zero,dd,m.Γ_swap_right _ _ (2*r),m.Γ_swap_right _ _ (2*r+1)]; ring] at h1
  --> h1 : 0 ≤ s4 fun p q r s => ZG 1 p q r s * δ q s * ga m p r * 3 - ZG 1 p q r s * Ga m p s q r - ZG 1 p q r s * Ga m p s r q * 2
  have R := s4p 100 LQ
  --> R : ∀ (u : ℕ → ℕ → Fock), 0 ≤ s4 fun p q r s => (∑ k ∈ range 100, LQ p q k * LQ r s k) * inner ℝ (u p q) (u r s)
  have h2 := add_nonneg (add_nonneg (R (C 0 0)) (R (C 0 1))) (add_nonneg (R (C 1 0)) (R (C 1 1)))
  --> h2 : 0 ≤ ((s4 fun p q r s => (∑ k ∈ range 100, LQ p q k * LQ r s k) * inner ℝ (C 0 0 p q) (C 0 0 r s)) + s4 fun p q r s => (∑ k ∈ range 100, LQ p q k * LQ r s k) * inner ℝ (C 0 1 p q) (C 0 1 r s)) + ((s4 fun p q r s => (∑ k ∈ range 100, LQ p q k * LQ r s k) * inner ℝ (C 1 0 p q) (C 1 0 r s)) + s4 fun p q r s => (∑ k ∈ range 100, LQ p q k * LQ r s k) * inner ℝ (C 1 1 p q) (C 1 1 r s))
  simp only [← s4a] at h2
  --> h2 : 0 ≤ s4 fun p q r s => … + … + (… + …)
  rw [s4c (G:=fun p q r s => ZQ p q r s*δ q s*δ p r*4-ZQ p q r s*δ q r*δ p s*2-ZQ p q r s*δ q s*ga m r p*2-ZQ p q r s*δ p r*ga m s q*2+ZQ p q r s*δ q r*ga m s p+ZQ p q r s*δ p s*ga m r q+ZQ p q r s*Ga m p q r s) fun p q r s => by
    --> p q r s : ℕ  ⊢ (long)
    rw [← ZQ]
    --> ⊢ ZQ p q r s * inner ℝ (C 0 0 p q) (C 0 0 r s) + ZQ p q r s * inner ℝ (C 0 1 p q) (C 0 1 r s) + (ZQ p q r s * inner ℝ (C 1 0 p q) (C 1 0 r s) + ZQ p q r s * inner ℝ (C 1 1 p q) (C 1 1 r s)) = ZQ p q r s * δ q s * δ p r * 4 - ZQ p q r s * δ q r * δ p s * 2 - ZQ p q r s * δ q s * ga m r p * 2 - ZQ p q r s * δ p r * ga m s q * 2 + ZQ p q r s * δ q r * ga m s p + ZQ p q r s * δ p s * ga m r q + ZQ p q r s * Ga m p q r s
    simp only [C,m.Q,ga,Ga,sum_range_succ,sum_range_zero,add_zero,dd,m.Γ_comm (2*r),m.Γ_comm (2*r+1)]; ring] at h2
  --> h2 : 0 ≤ s4 fun p q r s => ZQ p q r s * δ q s * δ p r * 4 - ZQ p q r s * δ q r * δ p s * 2 - ZQ p q r s * δ q s * ga m r p * 2 - ZQ p q r s * δ p r * ga m s q * 2 + ZQ p q r s * δ q r * ga m s p + ZQ p q r s * δ p s * ga m r q + ZQ p q r s * Ga m p q r s
  have d1 (F : ℕ → ℕ → ℕ → ℕ → ℝ) (g : ℕ → ℕ → ℝ) : s4 (fun p q r s => F p q r s*δ q r*g p s)=s2 fun p r => (∑ q ∈ range 84,F p q q r)*g p r := by rw [w34,s4d]
  have d2 (F : ℕ → ℕ → ℕ → ℕ → ℝ) (g : ℕ → ℕ → ℝ) : s4 (fun p q r s => F p q r s*δ p s*g q r)=s2 fun p r => (∑ q ∈ range 84,F q p r q)*g p r := by rw [w12,s4d]
  have d3 (F : ℕ → ℕ → ℕ → ℕ → ℝ) (g : ℕ → ℕ → ℝ) : s4 (fun p q r s => F p q r s*δ p r*g q s)=s2 fun p r => (∑ q ∈ range 84,F q p q r)*g p r := by rw [w12,d1]
  have p1 (F : ℕ → ℕ → ℕ → ℕ → ℝ) : s4 (fun p q r s => F p q r s*Ga m p s q r)=s4 (fun p q r s => F p r s q*Ga m p q r s) := by rw [w34,w23]
  have p2 (F : ℕ → ℕ → ℕ → ℕ → ℝ) : s4 (fun p q r s => F p q r s*Ga m p s r q)=s4 (fun p q r s => F p s r q*Ga m p q r s) := by rw [w23,p1]
  have d4 (F : ℕ → ℕ → ℝ) : s2 (fun p q => F p q*δ p q)=∑ p ∈ range 84,F p p := sum_congr rfl fun p hp => by simp [δ,mem_range.1 hp]
  simp only [s4a,s4b,s4m,s4d,d1,d4] at h2
  --> h2 : 0 ≤ (((∑ p ∈ range 84, ∑ q ∈ range 84, ZQ p q p q) * 4 - (∑ p ∈ range 84, ∑ q ∈ range 84, ZQ p q q p) * 2 - (s2 fun p r => (∑ q ∈ range 84, ZQ p q r q) * ga m r p) * 2 - (s4 fun p q r s => ZQ p q r s * δ p r * ga m s q) * 2 + s2 fun p r => (∑ q ∈ range 84, ZQ p q q r) * ga m r p) + s4 fun p q r s => ZQ p q r s * δ p s * ga m r q) + s4 fun p q r s => ZQ p q r s * Ga m p q r s
  simp only [s4a,s4b,s4m,s4d,d1,d2,d3,p1,p2,d4] at h0 h1 h2
  --> h0 : 0 ≤ … + ((s2 fun p r => (∑ q ∈ range 84, ZG 0 p q r q) * ga m p r) + s4 fun p q r s => ZG 0 p r s q * Ga m p q r s)
  --> h1 : 0 ≤ ((s2 fun p r => (∑ q ∈ range 84, ZG 1 p q r q) * ga m p r) * 3 - s4 fun p q r s => ZG 1 p r s q * Ga m p q r s) - (s4 fun p q r s => ZG 1 p s r q * Ga m p q r s) * 2
  --> h2 : 0 ≤ ((… - (s2 fun p r => (∑ q ∈ range 84, ZQ q p q r) * ga m r p) * 2 + …) + s2 fun p r => (∑ q ∈ range 84, ZQ q p r q) * ga m r p) + …
  have d5 (F : ℕ → ℕ → ℝ) : s2 (fun p q => F p q*ga m q p)=s2 (fun p q => F p q*ga m p q) := s2c fun p _ q _ => by rw [ga_s]
  simp only [d5] at h2
  --> h2 : 0 ≤ ((… - (s2 fun p q => (∑ q_1 ∈ range 84, ZQ p q_1 q q_1) * ga m p q) * 2 - (s2 fun p q => (∑ q_1 ∈ range 84, ZQ q_1 p q_1 q) * ga m p q) * 2 + s2 fun p q => (∑ q_1 ∈ range 84, ZQ p q_1 q_1 q) * ga m p q) + s2 fun p q => (∑ q_1 ∈ range 84, ZQ q_1 p q q_1) * ga m p q) + …
  simp only [Y0,Y1,Y2,s4,s2,sum_add_distrib,sum_sub_distrib,add_mul,sub_mul,mul_assoc,← mul_sum] at h0 h1 h2 ⊢
  --> h0 : 0 ≤ ∑ k ∈ range 100, lc k ^ 2 + 2 * ∑ x ∈ range 84, ∑ x_1 ∈ range 84, (∑ k ∈ range 100, lc k * LG 0 x x_1 k) * ga m x x_1 + (∑ x ∈ range 84, ∑ x_1 ∈ range 84, (∑ q ∈ range 84, ZG 0 x q x_1 q) * ga m x x_1 + ∑ x ∈ range 84, ∑ q ∈ range 84, ∑ x_1 ∈ range 84, ∑ x_2 ∈ range 84, ZG 0 x x_1 x_2 q * Ga m x q x_1 x_2)
  --> h1 : 0 ≤ (∑ x ∈ range 84, ∑ x_1 ∈ range 84, (∑ q ∈ range 84, ZG 1 x q x_1 q) * ga m x x_1) * 3 - ∑ x ∈ range 84, ∑ q ∈ range 84, ∑ x_1 ∈ range 84, ∑ x_2 ∈ range 84, ZG 1 x x_1 x_2 q * Ga m x q x_1 x_2 - (∑ x ∈ range 84, ∑ q ∈ range 84, ∑ x_1 ∈ range 84, ∑ x_2 ∈ range 84, ZG 1 x x_2 x_1 q * Ga m x q x_1 x_2) * 2
  --> ⊢ (long)
  linarith
lemma trN (a) (ha : a<2) : ∀ r ∈ (range 84).image (2*·+a),r%2=a := by
  intro r h; obtain ⟨k,_,rfl⟩ := mem_image.1 h; /-> k : ℕ;  left✝ : k ∈ range 84;  h : 2 * k + a ∈ image (fun x => 2 * x + a) (range 84)  ⊢ (2 * k + a) % 2 = a -/ omega
lemma simg (a) (F : ℕ → ℝ) : ∑ r ∈ (range 84).image (2*·+a),F r=∑ r ∈ range 84,F (2*r+a) := sum_image fun _ _ _ _ h => by simpa using h
lemma ga_tr : ∑ p ∈ range 84,ga m p p≤6 := by
  simp only [ga]; rw [sum_comm]
  --> ⊢ ∑ y ∈ range 2, ∑ x ∈ range 84, m.γ (2 * x + y) (2 * x + y) ≤ 6
  refine (sum_le_sum fun a ha => (simg a _).symm.trans_le (m.trace_le a (trN a (mem_range.1 ha)))).trans ?_
  --> ⊢ ∑ i ∈ range 2, ↑(spinCount 6 3 i) ≤ 6
  norm_num [sum_range_succ,spinCount]
lemma ga_con : psd 84 fun p q => 5*ga m p q-∑ r ∈ range 84,Ga m p r q r := by
  have k (a b) (hb : b<2) := m.psd_contraction b (trN b hb) 84 (2*·+a)
  --> k : ∀ (a b : ℕ), b < 2 → psd 84 fun i j => (↑(spinCount 6 3 b) - δ ((2 * j + a) % 2) b) * m.γ (2 * i + a) (2 * j + a) - ∑ r ∈ image (fun x => 2 * x + b) (range 84), m.Γ (2 * i + a) r (2 * j + a) r
  refine psd_congr (psd_add (psd_add (k 0 0 (by omega)) (k 0 1 (by omega))) (psd_add (k 1 0 (by omega)) (k 1 1 (by omega)))) fun p _ q _ => ?_
  --> p : ℕ;  x✝¹ : p < 84;  q : ℕ;  x✝ : q < 84  ⊢ (long)
  have t (F : ℕ → ℝ) : ∑ a ∈ range 2,F a=F 0+F 1 := by simp [sum_range_succ]
  simp only [simg,ga,Ga,t,sum_add_distrib]
  simp [δ,spinCount]; ring
end
end

-- Module L
def L.Facts : Prop :=
  (∀ «i» : ℕ, «i» < (810000 : ℕ) → ((0 : ℝ) < (Numerics.«cell» (Numerics.«grid» «i») (Numerics.«grid» («i» + (1 : ℕ)))))) ∧
  (((Numerics.«fa» (0 : ℕ)) = (0 : ℝ)) ∧ (((0 : ℝ) < Numerics.«Ufar») ∧ ((1 : ℝ) < (Numerics.«Ufar» * ((0.005 : ℝ) - ((0.226 : ℝ) * (Real.exp ((-(0.0125 … (the rest restates the numerics in Lean)
section
open MeasureTheory QM Numerics Finset Real
noncomputable section
def Uf (r : ℝ) := ∑ k ∈ range 20,fw k*exp (-|fa k| * r^2)
def Vs (r : ℝ) := 1/r-0.226*exp (-0.0125*r^2)+0.005
lemma cell_ok {a b r : ℝ} (ha : 0≤a) (h1 : a<r) (h2 : r≤b) (h : 0<cell a b) : 0<Uf r ∧ 1≤Uf r*Vs r := by
  have s0 : 0≤r^2-a^2 := by nlinarith
  have s1 : r^2-a^2≤b^2-a^2 := by nlinarith
  have l : Ulow (a^2) (r^2-a^2)-Uerr (a^2) (b^2-a^2)≤Uf r := by
    rw [Ulow,Uerr,← sum_sub_distrib]; refine sum_le_sum fun k _ => ?_
    --> k : ℕ;  x✝ : k ∈ range 20
    --> ⊢ fw k * rexp (-|fa k| * a ^ 2) * (1 - |fa k| * (r ^ 2 - a ^ 2)) - |fw k| * rexp (-|fa k| * a ^ 2) * (|fa k| * (b ^ 2 - a ^ 2)) ^ 2 ≤ fw k * rexp (-|fa k| * r ^ 2)
    rw [show -|fa k| * r^2= -|fa k| * a^2+ -(|fa k| * (r^2-a^2)) by ring,exp_add]
    --> ⊢ … ≤ fw k * (rexp (-|fa k| * a ^ 2) * rexp (-(|fa k| * (r ^ 2 - a ^ 2))))
    have x0 := mul_nonneg (abs_nonneg (fa k)) s0
    --> x0 : 0 ≤ |fa k| * (r ^ 2 - a ^ 2)
    have x1 := mul_le_mul_of_nonneg_left s1 (abs_nonneg (fa k))
    --> x1 : |fa k| * (r ^ 2 - a ^ 2) ≤ |fa k| * (b ^ 2 - a ^ 2)
    generalize |fa k| * (r^2-a^2)=x at *
    --> x : ℝ;  x0 : 0 ≤ x;  x1 : x ≤ |fa k| * (b ^ 2 - a ^ 2)
    --> ⊢ fw k * rexp (-|fa k| * a ^ 2) * (1 - x) - … ≤ fw k * (rexp (-|fa k| * a ^ 2) * rexp (-x))
    generalize |fa k| * (b^2-a^2)=y at *
    --> y : ℝ;  x1 : x ≤ y  ⊢ … - |fw k| * rexp (-|fa k| * a ^ 2) * y ^ 2 ≤ …
    have u := add_one_le_exp (-x)
    --> u : -x + 1 ≤ rexp (-x)
    have v := mul_le_mul_of_nonneg_right (add_one_le_exp x) (exp_pos (-x)).le
    --> v : (x + 1) * rexp (-x) ≤ rexp x * rexp (-x)
    rw [← exp_add,add_neg_cancel,exp_zero] at v
    --> v : (x + 1) * rexp (-x) ≤ 1
    have w : |exp (-x)-(1-x)|≤y^2 := by rw [abs_of_nonneg (by linarith)]; /-> ⊢ rexp (-x) - (1 - x) ≤ y ^ 2 -/ nlinarith
    have z := mul_le_mul_of_nonneg_left w (abs_nonneg (fw k))
    --> z : |fw k| * |rexp (-x) - (1 - x)| ≤ |fw k| * y ^ 2
    rw [← abs_mul] at z
    --> z : |fw k * (rexp (-x) - (1 - x))| ≤ |fw k| * y ^ 2
    linarith [mul_le_mul_of_nonneg_left (abs_le.1 z).1 (exp_pos (-|fa k| * a^2)).le]
  have lin (s : ℝ) : Ulow (a^2) s=Ulow (a^2) 0+s*(Ulow (a^2) 1-Ulow (a^2) 0) := by
    simp only [Ulow,← sum_sub_distrib,mul_sum,← sum_add_distrib]; /-> ⊢ ∑ k ∈ range 20, fw k * rexp (-|fa k| * a ^ 2) * (1 - |fa k| * s) = ∑ x ∈ range 20, (fw x * rexp (-|fa x| * a ^ 2) * (1 - |fa x| * 0) + s * (fw x * rexp (-|fa x| * a ^ 2) * (1 - |fa x| * 1) - fw x * rexp (-|fa x| * a ^ 2) * (1 - |fa x| * 0))) -/ exact sum_congr rfl fun _ _ => by ring
  have m : min (Ulow (a^2) 0) (Ulow (a^2) (b^2-a^2))≤Ulow (a^2) (r^2-a^2) := by
    rw [min_le_iff,lin (r^2-a^2),lin (b^2-a^2)]
    --> ⊢ Ulow (a ^ 2) 0 ≤ Ulow (a ^ 2) 0 + (r ^ 2 - a ^ 2) * (Ulow (a ^ 2) 1 - Ulow (a ^ 2) 0) ∨ Ulow (a ^ 2) 0 + (b ^ 2 - a ^ 2) * (Ulow (a ^ 2) 1 - Ulow (a ^ 2) 0) ≤ Ulow (a ^ 2) 0 + (r ^ 2 - a ^ 2) * (Ulow (a ^ 2) 1 - Ulow (a ^ 2) 0)
    rcases le_total 0 (Ulow (a^2) 1-Ulow (a^2) 0) with k|k
    --> k : 0 ≤ Ulow (a ^ 2) 1 - Ulow (a ^ 2) 0
    · left; /-> ⊢ Ulow (a ^ 2) 0 ≤ Ulow (a ^ 2) 0 + (r ^ 2 - a ^ 2) * (Ulow (a ^ 2) 1 - Ulow (a ^ 2) 0) -/ nlinarith
    --> k : Ulow (a ^ 2) 1 - Ulow (a ^ 2) 0 ≤ 0
    · right; /-> ⊢ Ulow (a ^ 2) 0 + (b ^ 2 - a ^ 2) * (Ulow (a ^ 2) 1 - Ulow (a ^ 2) 0) ≤ Ulow (a ^ 2) 0 + (r ^ 2 - a ^ 2) * (Ulow (a ^ 2) 1 - Ulow (a ^ 2) 0) -/ nlinarith
  simp only [cell] at h
  --> h : 0 < min (min (Ulow (a ^ 2) 0) (Ulow (a ^ 2) (b ^ 2 - a ^ 2)) - Uerr (a ^ 2) (b ^ 2 - a ^ 2)) ((min (Ulow (a ^ 2) 0) (Ulow (a ^ 2) (b ^ 2 - a ^ 2)) - Uerr (a ^ 2) (b ^ 2 - a ^ 2)) * (1 / b - 0.226 * rexp (-125e-4 * a ^ 2) + 5e-3) - 1)
  obtain ⟨p,q⟩ := lt_min_iff.1 h
  --> p : 0 < min (Ulow (a ^ 2) 0) (Ulow (a ^ 2) (b ^ 2 - a ^ 2)) - Uerr (a ^ 2) (b ^ 2 - a ^ 2)
  --> q : 0 < (min (Ulow (a ^ 2) 0) (Ulow (a ^ 2) (b ^ 2 - a ^ 2)) - Uerr (a ^ 2) (b ^ 2 - a ^ 2)) * (1 / b - 0.226 * rexp (-125e-4 * a ^ 2) + 5e-3) - 1
  have v : 1/b-0.226*exp (-0.0125*a^2)+0.005≤Vs r := by
    have := one_div_le_one_div_of_le (ha.trans_lt h1) h2
    --> this : 1 / b ≤ 1 / r
    have : exp (-0.0125*r^2)≤exp (-0.0125*a^2) := exp_le_exp.2 (by linarith)
    unfold Vs; /-> ⊢ 1 / b - 0.226 * rexp (-125e-4 * a ^ 2) + 5e-3 ≤ 1 / r - 0.226 * rexp (-125e-4 * r ^ 2) + 5e-3 -/ linarith
  have k := (sub_le_sub_right m _).trans l
  --> k : min (Ulow (a ^ 2) 0) (Ulow (a ^ 2) (b ^ 2 - a ^ 2)) - Uerr (a ^ 2) (b ^ 2 - a ^ 2) ≤ Uf r
  have q := sub_pos.1 q
  --> q : 1 < (min (Ulow (a ^ 2) 0) (Ulow (a ^ 2) (b ^ 2 - a ^ 2)) - Uerr (a ^ 2) (b ^ 2 - a ^ 2)) * (1 / b - 0.226 * rexp (-125e-4 * a ^ 2) + 5e-3)
  exact ⟨p.trans_le k,q.le.trans (mul_le_mul k v (pos_of_mul_pos_right (one_pos.trans q) p.le).le (p.le.trans k))⟩
lemma grid0 (n : ℕ) : 0≤grid n := by
  rw [grid]; /-> ⊢ 0 ≤ (↑n / 200000) ^ 3 + ↑(n - 800000) / 10 -/ exact add_nonneg (by positivity) (div_nonneg (Nat.cast_nonneg _) (by norm_num))
lemma U_ok (h : L.Facts) {r : ℝ} (hr : 0<r) : 0<Uf r ∧ 1≤Uf r*Vs r := by
  have k (n : ℕ) : n≤810000 → r≤grid n → 0<Uf r ∧ 1≤Uf r*Vs r := by
    induction n with
    --> ⊢ 0 ≤ 810000 → r ≤ grid 0 → 0 < Uf r ∧ 1 ≤ Uf r * Vs r
    | zero => intro _ k; simp [grid] at k; /-> a✝ : 0 ≤ 810000;  k : r ≤ 0 -/ linarith
    | succ n ih =>
      --> ih : n ≤ 810000 → r ≤ grid n → 0 < Uf r ∧ 1 ≤ Uf r * Vs r
      --> ⊢ n + 1 ≤ 810000 → r ≤ grid (n + 1) → 0 < Uf r ∧ 1 ≤ Uf r * Vs r
      intro a b
      --> a : n + 1 ≤ 810000;  b : r ≤ grid (n + 1)
      rcases le_or_gt r (grid n) with c|c
      --> c : r ≤ grid n
      · exact ih (by omega) c
      --> c : grid n < r
      · exact cell_ok (grid0 n) c b (h.1 n (by omega))
  rcases le_total r 1000 with c|c
  --> c : r ≤ 1000
  · exact k 810000 le_rfl (by norm_num [grid]; /-> ⊢ r ≤ 8531441 / 8000 -/ linarith)
  --> c : 1000 ≤ r
  obtain ⟨a,b,d⟩ := h.2.1
  --> a : fa 0 = 0;  b : 0 < Ufar;  d : 1 < Ufar * (5e-3 - 0.226 * rexp (-125e-4 * 1000000))
  have r2 : 1000000≤r^2 := by nlinarith
  have u : Ufar≤Uf r := by
    rw [Uf,sum_range_succ',a,Ufar,sub_eq_neg_add,← sum_neg_distrib]
    --> ⊢ ∑ x ∈ range 19, -(|fw (x + 1)| * rexp (-|fa (x + 1)| * 1000000)) + fw 0 ≤ ∑ k ∈ range 19, fw (k + 1) * rexp (-|fa (k + 1)| * r ^ 2) + fw 0 * rexp (-|0| * r ^ 2)
    refine add_le_add (sum_le_sum fun k _ => ?_) (by simp)
    --> k : ℕ;  x✝ : k ∈ range 19
    --> ⊢ -(|fw (k + 1)| * rexp (-|fa (k + 1)| * 1000000)) ≤ fw (k + 1) * rexp (-|fa (k + 1)| * r ^ 2)
    have : exp (-|fa (k+1)| * r^2)≤exp (-|fa (k+1)| * 1000000) := exp_le_exp.2 (by nlinarith [abs_nonneg (fa (k+1))])
    nlinarith [abs_nonneg (fw (k+1)),neg_abs_le (fw (k+1)),exp_pos (-|fa (k+1)| * r^2)]
  have v : 0.005-0.226*exp (-0.0125*1000000)≤Vs r := by
    have : 0<1/r := by positivity
    have : exp (-0.0125*r^2)≤exp (-0.0125*1000000) := exp_le_exp.2 (by linarith)
    unfold Vs; /-> ⊢ 5e-3 - 0.226 * rexp (-125e-4 * 1000000) ≤ 1 / r - 0.226 * rexp (-125e-4 * r ^ 2) + 5e-3 -/ linarith
  exact ⟨b.trans_le u,d.le.trans (mul_le_mul u v (pos_of_mul_pos_right (one_pos.trans d) b.le).le (b.le.trans u))⟩
lemma swp_d {i} (h : i<7056) : swp i/84=i%84 ∧ swp i%84=i/84 := by unfold swp; /-> ⊢ (i % 84 * 84 + i / 84) / 84 = i % 84 ∧ (i % 84 * 84 + i / 84) % 84 = i / 84 -/ omega
lemma swp_l {i} (h : i<7056) : swp i<7056 := by unfold swp; /-> ⊢ i % 84 * 84 + i / 84 < 7056 -/ omega
lemma swp_s {i} (h : i<7056) : swp (swp i)=i := by rw [swp,(swp_d h).1,(swp_d h).2]; /-> ⊢ i / 84 * 84 + i % 84 = i -/ omega
lemma swp_sum (F : ℕ → ℕ → ℝ) : ∑ i ∈ range 7056,F i (swp i)=∑ i ∈ range 7056,F (swp i) i := by
  refine sum_nbij' swp swp ?_ ?_ ?_ ?_ ?_ <;> intro i hi <;> have h := mem_range.1 hi <;> simp only [mem_range,swp_l h,swp_s h]
def TT (x : ℕ → ℝ) (i : ℕ) := tal i*x i+tbe i*x (swp i)
lemma TT_s (x y : ℕ → ℝ) : ∑ i ∈ range 7056,TT x i*y i=∑ i ∈ range 7056,x i*TT y i := by
  simp only [TT,add_mul,sum_add_distrib]
  --> ⊢ ∑ x_1 ∈ range 7056, tal x_1 * x x_1 * y x_1 + ∑ x_1 ∈ range 7056, tbe x_1 * x (swp x_1) * y x_1 = ∑ i ∈ range 7056, x i * (tal i * y i + tbe i * y (swp i))
  rw [swp_sum fun i j => tbe i*x j*y i,← sum_add_distrib]
  --> ⊢ ∑ x_1 ∈ range 7056, (tal x_1 * x x_1 * y x_1 + tbe (swp x_1) * x x_1 * y (swp x_1)) = …
  refine sum_congr rfl fun i hi => ?_
  --> i : ℕ;  hi : i ∈ range 7056
  --> ⊢ tal i * x i * y i + tbe (swp i) * x i * y (swp i) = x i * (tal i * y i + tbe i * y (swp i))
  simp only [tbe,swp_s (mem_range.1 hi),eq_comm (a:=swp i)]; /-> ⊢ tal i * x i * y i + (if i = swp i then 0 else rt) * x i * y (swp i) = x i * (tal i * y i + (if i = swp i then 0 else rt) * y (swp i)) -/ ring
lemma TT_i (x) (i) (h : i<7056) : TT (TT x) i=x i := by
  have r : rt^2=0.5 := sq_sqrt (by norm_num)
  simp only [TT,tal,tbe,swp_s h]
  --> ⊢ (if i = swp i then 1 else if swp i < i then rt else -rt) * ((if i = swp i then 1 else if swp i < i then rt else -rt) * x i + (if i = swp i then 0 else rt) * x (swp i)) + (if i = swp i then 0 else rt) * ((if swp i = i then 1 else if i < swp i then rt else -rt) * x (swp i) + (if swp i = i then 0 else rt) * x i) = x i
  split_ifs <;> first | omega | ring1 | linear_combination 2*x i*r
lemma TT_q (A x) : quad 7056 A (TT x)=quad 7056 (fun i j => TT (fun i => TT (A i) j) i) x := by
  simp only [quad,mul_assoc,← mul_sum,mul_comm (A _ _),TT_s]
  --> ⊢ ∑ i ∈ range 7056, x i * TT (fun i => ∑ i_1 ∈ range 7056, x i_1 * TT (A i) i_1) i = ∑ x_1 ∈ range 7056, x x_1 * ∑ i ∈ range 7056, TT (fun i_1 => TT (A i_1) i) x_1 * x i
  refine sum_congr rfl fun i _ => congrArg _ ?_
  --> i : ℕ;  x✝ : i ∈ range 7056  ⊢ … = ∑ i_1 ∈ range 7056, TT (fun i => TT (A i) i_1) i * x i_1
  rw [TT,mul_sum,mul_sum,← sum_add_distrib]
  --> ⊢ ∑ x_1 ∈ range 7056, (tal i * (x x_1 * TT (A i) x_1) + tbe i * (x x_1 * TT (A (swp i)) x_1)) = …
  exact sum_congr rfl fun j _ => by simp only [TT]; /-> j : ℕ;  x✝ : j ∈ range 7056  ⊢ tal i * (x j * (tal j * A i j + tbe j * A i (swp j))) + tbe i * (x j * (tal j * A (swp i) j + tbe j * A (swp i) (swp j))) = (tal i * (tal j * A i j + tbe j * A i (swp j)) + tbe i * (tal j * A (swp i) j + tbe j * A (swp i) (swp j))) * x j -/ ring
def gP (n : ℕ) (u y : ℕ → ℕ → ℕ) (z j k : ℕ) : ℕ := if z=0 then ∑ l ∈ range n,mlo (u j l) (y k l) else ∑ l ∈ range n,mhi (u j l) (y k l)
def gL (n : ℕ) (u y : ℕ → ℕ → ℕ) (z i j : ℕ) : ℝ := ((∑ k ∈ range n,u i k%1048576*limb z (gP n u y 0 j k) (gP n u y 1 j k) : ℕ):ℝ)+1048576*((∑ k ∈ range n,u i k/1048576*limb z (gP n u y 0 j k) (gP n u y 1 j k) : ℕ):ℝ)
def gT (n : ℕ) (u y : ℕ → ℕ → ℕ) (i j : ℕ) : ℝ := (gL n u y 0 i j+2147483648*(gL n u y 1 i j+2147483648*gL n u y 2 i j)-549755813888*((∑ k ∈ range n,((gP n u y 0 j k:ℝ)+1099511627776*(gP n u y 1 j k:ℝ)))+(∑ k ∈ range n,((u i k:ℝ)-549755813888)*∑ l ∈ range n,(y k l:ℝ))+((∑ k ∈ range n,(u j k:ℝ))-n*549755813888)*((∑ k ∈ range n,(u i k:ℝ))-n*549755813888)))/1073741824^3
def dq (a : ℕ) : ℝ := (a-549755813888)/1073741824
lemma gT_eq (n u y i j) : gT n u y i j=∑ k ∈ range n,dq (u i k)*∑ l ∈ range n,dq (u j l)*dq (y k l) := by
  have m (a b : ℕ) : mlo a b+1099511627776*mhi a b=a*b := by
    have : a*b=a%1048576*(b%1048576)+1048576*(a%1048576*(b/1048576)+a/1048576*(b%1048576))+1099511627776*(a/1048576*(b/1048576)) := by
      conv_lhs => rw [← Nat.mod_add_div a 1048576,← Nat.mod_add_div b 1048576]
      --> ⊢ (a % 1048576 + 1048576 * (a / 1048576)) * (b % 1048576 + 1048576 * (b / 1048576)) = …
      ring
    rw [this,mlo,mhi]; generalize a%1048576*(b/1048576)+a/1048576*(b%1048576)=z; /-> z : ℕ  ⊢ a % 1048576 * (b % 1048576) + z % 1048576 * 1048576 + 1099511627776 * (a / 1048576 * (b / 1048576) + z / 1048576) = a % 1048576 * (b % 1048576) + 1048576 * z + 1099511627776 * (a / 1048576 * (b / 1048576)) -/ omega
  have p (k : ℕ) : (gP n u y 0 j k:ℝ)+1099511627776*(gP n u y 1 j k:ℝ)=∑ l ∈ range n,(u j l:ℝ)*y k l := by
    have : gP n u y 0 j k+1099511627776*gP n u y 1 j k=∑ l ∈ range n,u j l*y k l := by simp only [gP,if_true,one_ne_zero,if_false,mul_sum,← sum_add_distrib,m]
    exact_mod_cast this
  have l (a b : ℕ) : (limb 0 a b:ℝ)+2147483648*(limb 1 a b+2147483648*limb 2 a b)=a+1099511627776*b := by
    have : limb 0 a b+2147483648*(limb 1 a b+2147483648*limb 2 a b)=a+1099511627776*b := by simp [limb]; /-> ⊢ a % 2147483648 + 2147483648 * ((a / 2147483648 + 512 * b) % 2147483648 + 2147483648 * ((a / 2147483648 + 512 * b) / 2147483648)) = a + 1099511627776 * b -/ omega
    exact_mod_cast this
  have g (z : ℕ) : gL n u y z i j=∑ k ∈ range n,(u i k:ℝ)*limb z (gP n u y 0 j k) (gP n u y 1 j k) := by
    simp only [gL,Nat.cast_sum,Nat.cast_mul,mul_sum,← sum_add_distrib]; refine sum_congr rfl fun k _ => ?_
    --> k : ℕ;  x✝ : k ∈ range n
    --> ⊢ ↑(u i k % 1048576) * … + 1048576 * (↑(u i k / 1048576) * ↑(limb z (gP n u y 0 j k) (gP n u y 1 j k))) = ↑(u i k) * ↑(limb z (gP n u y 0 j k) (gP n u y 1 j k))
    have : ((u i k%1048576:ℕ):ℝ)+1048576*((u i k/1048576:ℕ):ℝ)=u i k := by exact_mod_cast Nat.mod_add_div _ _
    rw [← this]; /-> ⊢ … = (↑(u i k % 1048576) + 1048576 * ↑(u i k / 1048576)) * … -/ ring
  have e (k : ℕ) : ∑ l ∈ range n,dq (u j l)*dq (y k l)=((∑ l ∈ range n,(u j l:ℝ)*y k l)-549755813888*((∑ l ∈ range n,(y k l:ℝ))+∑ l ∈ range n,((u j l:ℝ)-549755813888)))/1073741824^2 := by
    rw [← sum_add_distrib,mul_sum,← sum_sub_distrib,sum_div]; /-> ⊢ … = ∑ i ∈ range n, (↑(u j i) * ↑(y k i) - 549755813888 * (↑(y k i) + (↑(u j i) - 549755813888))) / 1073741824 ^ 2 -/ exact sum_congr rfl fun _ _ => by unfold dq; /-> x✝ : x✝¹ ∈ range n  ⊢ (↑(u j x✝¹) - 549755813888) / 1073741824 * ((↑(y k x✝¹) - 549755813888) / 1073741824) = (↑(u j x✝¹) * ↑(y k x✝¹) - 549755813888 * (↑(y k x✝¹) + (↑(u j x✝¹) - 549755813888))) / 1073741824 ^ 2 -/ ring
  have s (j : ℕ) : (∑ k ∈ range n,(u j k:ℝ))-n*549755813888=∑ l ∈ range n,((u j l:ℝ)-549755813888) := by simp
  simp only [gT,g,e,s]
  generalize ∑ l ∈ range n,((u j l:ℝ)-549755813888)=S
  --> S : ℝ  ⊢ (long)
  simp only [mul_sum _ _ S,mul_sum _ _ (2147483648:ℝ),mul_sum _ _ (549755813888:ℝ),← sum_add_distrib (s:=range n)] 
  rw [← sum_sub_distrib,sum_div]; refine sum_congr rfl fun k _ => ?_
  --> k : ℕ;  x✝ : k ∈ range n  ⊢ (long)
  simp only [← mul_sum,sum_add_distrib,← p,← l,dq]; ring
lemma frob {n} {A B : ℕ → ℕ → ℝ} {e : ℝ} (h : ∑ i ∈ range n,∑ j ∈ range n,(A i j+(if i=j then e else 0)-B i j)^2≤e^2) (he : 0≤e) (x) : quad n A x≤quad n B x := by
  have a := (quad_sq_le (n:=n) (A:=fun i j => A i j+(if i=j then e else 0)-B i j) x).trans (mul_le_mul_of_nonneg_right h (sq_nonneg _))
  --> a : quad n (fun i j => (A i j + if i = j then e else 0) - B i j) x ^ 2 ≤ e ^ 2 * (∑ i ∈ range n, x i ^ 2) ^ 2
  rw [← mul_pow,quad_sub,quad_add,quad_d] at a
  --> a : (quad n A x + e * ∑ i ∈ range n, x i ^ 2 - quad n B x) ^ 2 ≤ (e * ∑ i ∈ range n, x i ^ 2) ^ 2
  linarith [le_of_sq_le_sq a (by positivity)]
def gR (q : ℕ → ℕ → ℕ) (i j : ℕ) := if lab i=lab j then dq (q (max i j) (min i j)) else 0
lemma gR_bd (q) : bd lab (fun i j => gR q i j-if i=j then 0.0000001 else 0)=gR q := by
  ext i j; simp only [bd,gR,max_comm j i,min_comm j i,eq_comm (a:=j),eq_comm (a:=lab j)]
  --> i j : ℕ
  --> ⊢ ((if lab i = lab j then (((if lab i = lab j then dq (q (max i j) (min i j)) else 0) - if i = j then 1e-7 else 0) + ((if lab i = lab j then dq (q (max i j) (min i j)) else 0) - if i = j then 1e-7 else 0)) / 2 else 0) + if i = j then 1e-7 else 0) = if lab i = lab j then dq (q (max i j) (min i j)) else 0
  by_cases e : i=j
  --> e : i = j
  · simp [e]
  --> e : ¬i = j
  · simp only [if_neg e]; /-> ⊢ (if lab i = lab j then (… - 0 + (… - 0)) / 2 else 0) + 0 = … -/ split_ifs <;> ring
lemma YY_le (h : L.Facts) {x : ℕ → ℝ} {v : ℝ} (H : ∀ c : ℕ → ℝ,2*∑ i ∈ range 7056,c i*x i-quad 7056 Ut c≤v) : quad 7056 YY x≤v := by
  obtain ⟨-,-,-,a,b,c,d,b0,b1,b2,b3,-⟩ := h
  --> a : ∀ i < 7056, lab i < 4 ∧ plc i < bsz (lab i) ∧ bel (lab i) (plc i) = i
  --> b : ∀ b < 4, ∀ j < bsz b, bel b j < 7056 ∧ lab (bel b j) = b ∧ plc (bel b j) = j
  --> c : ∑ i ∈ range 7056, ∑ j ∈ range 7056, ((TU i j + if i = j then 1 / 524288 else 0) - RU i j) ^ 2 ≤ (1 / 524288) ^ 2
  --> d : ∑ i ∈ range 7056, ∑ j ∈ range 7056, ((TY i j + if i = j then 1 / 524288 else 0) - RY i j) ^ 2 ≤ (1 / 524288) ^ 2
  --> b0 : psd (bsz 0) fun i j => if i < j then 0 else (if i = j then 1 else 2) * (RU (bel 0 i) (bel 0 j) - tp0 i j - if i = j then 1e-12 else 0)
  --> b1 : psd (bsz 1) fun i j => if i < j then 0 else (if i = j then 1 else 2) * (RU (bel 1 i) (bel 1 j) - tp1 i j - if i = j then 1e-12 else 0)
  --> b2 : psd (bsz 2) fun i j => if i < j then 0 else (if i = j then 1 else 2) * (RU (bel 2 i) (bel 2 j) - tp2 i j - if i = j then 1e-12 else 0)
  --> b3 : psd (bsz 3) fun i j => if i < j then 0 else (if i = j then 1 else 2) * (RU (bel 3 i) (bel 3 j) - tp3 i j - if i = j then 1e-12 else 0)
  have k := blocks (U:=fun i j => gR qU i j-if i=j then 0.0000001 else 0) (Y:=fun i j => gR qY i j-if i=j then 0.0000001 else 0) a b (fun t ht => by
    --> t : ℕ;  ht : t < 4
    --> ⊢ psd (bsz t) (lowr (gmg (bsz t) (fun i j => bd lab (fun i j => gR qU i j - if i = j then 1e-7 else 0) (bel t i) (bel t j)) fun i j => bd lab (fun i j => gR qY i j - if i = j then 1e-7 else 0) (bel t i) (bel t j)))
    have : psd (bsz t) (lowr fun i j => gR qU (bel t i) (bel t j)-gT (bsz t) (fun i j => qU (max (bel t i) (bel t j)) (min (bel t i) (bel t j))) (fun i j => qY (max (bel t i) (bel t j)) (min (bel t i) (bel t j))) i j-if i=j then 0.000000000001 else 0) := by
      interval_cases t; /-> ht : 0 < 4  ⊢ psd (bsz 0) (lowr fun i j => gR qU (bel 0 i) (bel 0 j) - gT (bsz 0) (fun i j => qU (max (bel 0 i) (bel 0 j)) (min (bel 0 i) (bel 0 j))) (fun i j => qY (max (bel 0 i) (bel 0 j)) (min (bel 0 i) (bel 0 j))) i j - if i = j then 1e-12 else 0) -/ exacts [b0,b1,b2,b3]
    have e (q : ℕ → ℕ → ℕ) {i j : ℕ} (hi : i<bsz t) (hj : j<bsz t) : gR q (bel t i) (bel t j)=dq (q (max (bel t i) (bel t j)) (min (bel t i) (bel t j))) := if_pos ((b t ht i hi).2.1.trans (b t ht j hj).2.1.symm)
    refine psd_congr this fun i hi j hj => ?_
    --> i : ℕ;  hi : i < bsz t;  j : ℕ;  hj : j < bsz t
    --> ⊢ lowr (fun i j => gR qU (bel t i) (bel t j) - gT (bsz t) (fun i j => qU (max (bel t i) (bel t j)) (min (bel t i) (bel t j))) (fun i j => qY (max (bel t i) (bel t j)) (min (bel t i) (bel t j))) i j - if i = j then 1e-12 else 0) i j = lowr … i j
    simp only [lowr,gmg,gR_bd,gT_eq,sum_range,e _ hi (Fin.is_lt _),e _ hj (Fin.is_lt _),e _ (Fin.is_lt _) (Fin.is_lt _)])
  --> k : psd 7056 (gmg 7056 (bd lab fun i j => gR qU i j - if i = j then 1e-7 else 0) (bd lab fun i j => gR qY i j - if i = j then 1e-7 else 0))
  rw [gR_bd,gR_bd] at k
  --> k : psd 7056 (gmg 7056 (gR qU) (gR qY))
  rw [← quad_cg (fun _ _ _ _ => rfl) (TT_i x),TT_q]
  --> ⊢ quad 7056 (fun i j => TT (fun i => TT (YY i) j) i) (TT x) ≤ v
  refine (frob (A:=TY) (B:=gR qY) d (by positivity) _).trans (inv_le2 k fun z => ?_)
  --> z : ℕ → ℝ  ⊢ 2 * ∑ i ∈ range 7056, z i * TT x i - quad 7056 (gR qU) z ≤ v
  have p := H (TT z)
  --> p : 2 * ∑ i ∈ range 7056, TT z i * x i - quad 7056 Ut (TT z) ≤ v
  rw [TT_s,show quad 7056 Ut (TT z)=quad 7056 TU z from TT_q _ _] at p
  --> p : 2 * ∑ i ∈ range 7056, z i * TT x i - quad 7056 TU z ≤ v
  linarith [frob (A:=TU) (B:=gR qU) c (by positivity) z]
lemma ZF_eq (t p q r s) : ZF t p q r s=70368744177664*ZG t p q r s := by
  have (a b : ℝ) : 70368744177664*((a-134217728)/8388608*((b-134217728)/8388608))=a*b+134217728^2-134217728*(a+b) := by ring
  rw [ZG,mul_sum]; simp only [LG,this]
  --> ⊢ ZF t p q r s = ∑ i ∈ range 100, (↑(nG t p q i) * ↑(nG t r s i) + 134217728 ^ 2 - 134217728 * (↑(nG t p q i) + ↑(nG t r s i)))
  simp only [ZF,sG,sum_sub_distrib,sum_add_distrib,← mul_sum,sum_const,card_range,nsmul_eq_mul]; push_cast; /-> ⊢ ∑ x ∈ range 100, ↑(nG t p q x) * ↑(nG t r s x) + 1801439850948198400 - 134217728 * (∑ x ∈ range 100, ↑(nG t p q x) + ∑ x ∈ range 100, ↑(nG t r s x)) = ∑ x ∈ range 100, ↑(nG t p q x) * ↑(nG t r s x) + 100 * 134217728 ^ 2 - 134217728 * (∑ x ∈ range 100, ↑(nG t p q x) + ∑ x ∈ range 100, ↑(nG t r s x)) -/ ring
lemma Yt_eq (i j) : Yt i j=Y3 (i/84) (i%84) (j/84) (j%84) := by
  simp only [Yt,Y3,Y2,ZF_eq,show ZQ=ZG 2 from rfl]; ring
lemma gw {e : ℝ} (h : 0≤e) : Weight fun x : Space => exp (-e*‖x‖^2) := by
  rcases h.eq_or_lt with rfl|h
  · simp only [neg_zero,zero_mul]; fun_prop
  · fun_prop (disch := positivity)
lemma Uf_w : Weight fun x : Space => Uf ‖x‖ := by
  have k (k) := gw (abs_nonneg (fa k))
  --> k : ∀ (k : ℕ), Weight fun x => rexp (-|fa k| * ‖x‖ ^ 2)
  have (f : ℕ → Space → ℝ) (h : ∀ k,Weight (f k)) : Weight fun x => ∑ k ∈ range 20,fw k*f k x := by fun_prop
  exact this _ k
lemma gi {X} [MeasurableSpace X] {μ : Measure X} {f r : X → ℝ} (hf : Integrable f μ) (hr : Measurable r) (k) : Integrable (fun x => fw k*(f x*exp (-|fa k| * r x^2))) μ :=
  (hf.mul_bdd (c:=1) (Measurable.aestronglyMeasurable (by fun_prop)) (.of_forall fun x => by simp; positivity)).const_mul _
lemma ui {X} [MeasurableSpace X] {μ : Measure X} {f r : X → ℝ} (hf : Integrable f μ) (hr : Measurable r) : Integrable (fun x => f x*Uf (r x)) μ := by
  simp only [Uf,mul_sum,mul_left_comm _ (fw _)]; /-> ⊢ Integrable (fun x => ∑ x_1 ∈ range 20, fw x_1 * (f x * rexp (-|fa x_1| * r x ^ 2))) μ -/ exact integrable_finsetSum _ fun k _ => gi hf hr k
lemma i4 {a b c d : Space → ℝ} (_ : Trial a) (_ : Trial b) (_ : Trial c) (_ : Trial d) : Integrable (fun p : Space×Space => a p.1*b p.1*(c p.2*d p.2)) (volume.prod volume) :=
  Integrable.mul_prod (f:=fun x => a x*b x) (g:=fun x => c x*d x) (by fun_prop) (by fun_prop)
lemma mr : Measurable fun p : Space×Space => ‖p.1-p.2‖ := by fun_prop
lemma EI_U (a b c d) : EI (fun x => Uf ‖x‖) (ch a) (ch b) (ch c) (ch d)=ek kerU (pdat a b) (pdat c d) := by
  have I := i4 (ch_t a) (ch_t b) (ch_t c) (ch_t d)
  --> I : Integrable (fun p => ch a p.1 * ch b p.1 * (ch c p.2 * ch d p.2)) (volume.prod volume)
  refine (integral_prod _ (ui I mr)).symm.trans ?_
  --> ⊢ ∫ (z : Space × Space), ch a z.1 * ch b z.1 * (ch c z.2 * ch d z.2) * Uf ‖z.1 - z.2‖ ∂volume.prod volume = ek kerU (pdat a b) (pdat c d)
  simp only [Uf,ek,kerU,mul_sum,mul_left_comm _ (fw _)]
  --> ⊢ ∫ (z : Space × Space), ∑ x ∈ range 20, fw x * (… * rexp (-|fa x| * ‖z.1 - z.2‖ ^ 2)) ∂volume.prod volume = ∑ x ∈ range 20, fw x * (pdat a b 4 * pdat c d 4 * kerG (pdat a b 3 + pdat c d 3) (pdat a b 3 * pdat c d 3) ((pdat a b 0 - pdat c d 0) ^ 2 + (pdat a b 1 - pdat c d 1) ^ 2 + (pdat a b 2 - pdat c d 2) ^ 2) |fa x|)
  rw [integral_finsetSum _ fun k _ => gi I mr k]
  --> ⊢ ∑ i ∈ range 20, ∫ (a_1 : Space × Space), fw i * (ch a a_1.1 * ch b a_1.1 * (ch c a_1.2 * ch d a_1.2) * rexp (-|fa i| * ‖a_1.1 - a_1.2‖ ^ 2)) ∂volume.prod volume = …
  refine sum_congr rfl fun k _ => ?_
  --> k : ℕ;  x✝ : k ∈ range 20
  --> ⊢ ∫ (a_1 : Space × Space), fw k * (… * rexp (-|fa k| * ‖a_1.1 - a_1.2‖ ^ 2)) ∂volume.prod volume = fw k * (pdat a b 4 * pdat c d 4 * kerG (pdat a b 3 + pdat c d 3) (pdat a b 3 * pdat c d 3) … |fa k|)
  rw [integral_prod _ (gi I mr k)]; simp only [integral_const_mul (fw k)]
  --> ⊢ fw k * ∫ (a_1 : Space) (a_2 : Space), ch a a_1 * ch b a_1 * (ch c a_2 * ch d a_2) * rexp (-|fa k| * ‖a_1 - a_2‖ ^ 2) = …
  exact congrArg _ (EI_G a b c d (abs_nonneg _) (gw (abs_nonneg _)))
def pf (i : ℕ) (y : Config 2) := fo (i/84) (y 0)*fo (i%84) (y 1)
@[fun_prop] lemma pf_t (i) : Trial (pf i) := by unfold pf; /-> ⊢ Trial fun y => fo (i / 84) (y 0) * fo (i % 84) (y 1) -/ fun_prop
lemma two_le (hA : A.Facts) (hO : O.Facts) (h : L.Facts) {u : Config 2 → ℝ} (hu : Test u) : quad 7056 YY (fun i => ∫ y,pf i y*u y)≤∫ y,Vs ‖y 0-y 1‖*u y^2 := by
  have ae : ∀ᵐ y : Config 2,0<(Uf ‖y 0-y 1‖)⁻¹ ∧ (Uf ‖y 0-y 1‖)⁻¹*u y^2≤Vs ‖y 0-y 1‖*u y^2 := ae_distinct.mono fun y hy => by
    --> y : Config 2;  hy : ∀ (i j : Fin 2), i ≠ j → y i ≠ y j
    --> ⊢ 0 < (Uf ‖y 0 - y 1‖)⁻¹ ∧ (Uf ‖y 0 - y 1‖)⁻¹ * u y ^ 2 ≤ Vs ‖y 0 - y 1‖ * u y ^ 2
    have := U_ok h (norm_sub_pos_iff.2 (hy 0 1 (by decide)))
    --> this : 0 < Uf ‖y 0 - y 1‖ ∧ 1 ≤ Uf ‖y 0 - y 1‖ * Vs ‖y 0 - y 1‖
    exact ⟨inv_pos.2 this.1,mul_le_mul_of_nonneg_right ((inv_le_iff_one_le_mul₀' this.1).2 this.2) (sq_nonneg _)⟩
  have I : Integrable fun y : Config 2 => Vs ‖y 0-y 1‖*u y^2 := by
    have : Test fun y => u y^2 := by simp only [sq]; /-> ⊢ Test fun y => u y * u y -/ fun_prop
    simp only [Vs,add_mul,sub_mul]
    --> ⊢ Integrable (fun y => 1 / ‖y 0 - y 1‖ * u y ^ 2 - 0.226 * rexp (-125e-4 * ‖y 0 - y 1‖ ^ 2) * u y ^ 2 + 5e-3 * u y ^ 2) volume
    exact Integrable.add (Integrable.sub (by fun_prop) (this.integrable_mul (by fun_prop))) (by fun_prop)
  have uc := hu.smooth.continuous
  --> uc : Continuous u
  have J : Integrable fun y : Config 2 => (Uf ‖y 0-y 1‖)⁻¹*u y^2 := I.mono' (Measurable.aestronglyMeasurable (by unfold Uf; /-> ⊢ Measurable fun y => (∑ k ∈ range 20, fw k * rexp (-|fa k| * ‖y 0 - y 1‖ ^ 2))⁻¹ * u y ^ 2 -/ fun_prop))
    (ae.mono fun y k => by rw [norm_of_nonneg (mul_nonneg k.1.le (sq_nonneg _))]; /-> y : Config 2;  k : 0 < (Uf ‖y 0 - y 1‖)⁻¹ ∧ (Uf ‖y 0 - y 1‖)⁻¹ * u y ^ 2 ≤ Vs ‖y 0 - y 1‖ * u y ^ 2  ⊢ (Uf ‖y 0 - y 1‖)⁻¹ * u y ^ 2 ≤ Vs ‖y 0 - y 1‖ * u y ^ 2 -/ exact k.2)
  refine YY_le h fun c => le_trans (le_of_eq ?_) ((bazley (n:=7056) (g:=pf) (ae.mono fun _ k => k.1) J (fun _ _ => by fun_prop) (fun i _ j _ => by
    --> c : ℕ → ℝ;  i : ℕ;  x✝¹ : i < 7056;  j : ℕ;  x✝ : j < 7056
    --> ⊢ Integrable (fun x => (Uf ‖x 0 - x 1‖)⁻¹⁻¹ * (pf i x * pf j x)) volume
    simp only [inv_inv,mul_comm (Uf _)]; exact ui (by fun_prop) (by fun_prop)) c).trans (integral_mono_ae J I (ae.mono fun _ k => k.2)))
  --> c : ℕ → ℝ
  --> ⊢ (2 * ∑ i ∈ range 7056, c i * ∫ (y : Config 2), pf i y * u y) - quad 7056 Ut c = (2 * ∑ i ∈ range 7056, c i * ∫ (x : Config 2), pf i x * u x) - quad 7056 (fun i j => ∫ (x : Config 2), (Uf ‖x 0 - x 1‖)⁻¹⁻¹ * (pf i x * pf j x)) c
  refine congrArg _ (quad_cg (fun i hi j hj => ?_) fun _ _ => rfl)
  --> i : ℕ;  hi : i < 7056;  j : ℕ;  hj : j < 7056
  --> ⊢ Ut i j = ∫ (x : Config 2), (Uf ‖x 0 - x 1‖)⁻¹⁻¹ * (pf i x * pf j x)
  have t := tr4_eq hA Uf_w EI_U le_rfl Cf (fun i => i) (ta (tri (i/84) (j/84))) (tb (tri (i/84) (j/84))) (r:=i%84) (s:=j%84) (by omega) (by omega)
  --> t : EI (fun x => Uf ‖x‖) (cb 84 Cf (fun i => ch i) (ta (tri (i / 84) (j / 84)))) (cb 84 Cf (fun i => ch i) (tb (tri (i / 84) (j / 84)))) (cb 84 Cf (fun i => ch i) (i % 84)) (cb 84 Cf (fun i => ch i) (j % 84)) = tr4 84 Cf (et kerU fun i => i) (ta (tri (i / 84) (j / 84))) (tb (tri (i / 84) (j / 84))) (i % 84) (j % 84)
  have e : Ut i j=tr4 84 Cf (et kerU fun i => i) (ta (tri (i/84) (j/84))) (tb (tri (i/84) (j/84))) (i%84) (j%84) := rfl
  have sy (K c d : Space → ℝ) (f : ℕ → Space → ℝ) : EI K (f (ta (tri (i/84) (j/84)))) (f (tb (tri (i/84) (j/84)))) c d=EI K (f (i/84)) (f (j/84)) c d := by
    rcases hA.1 (i/84) (by omega) (j/84) (by omega) with ⟨a,b⟩|⟨a,b⟩ <;> rw [a,b]
    --> a : ta (tri (i / 84) (j / 84)) = j / 84;  b : tb (tri (i / 84) (j / 84)) = i / 84
    --> ⊢ EI K (f (j / 84)) (f (i / 84)) c d = EI K (f (i / 84)) (f (j / 84)) c d
    simp only [EI,mul_comm (f (j/84) _)]
  rw [e,← t,sy]
  --> ⊢ EI (fun x => Uf ‖x‖) (cb 84 Cf (fun i => ch i) (i / 84)) (cb 84 Cf (fun i => ch i) (j / 84)) (cb 84 Cf (fun i => ch i) (i % 84)) (cb 84 Cf (fun i => ch i) (j % 84)) = …
  rw [← fo_eq hO (by omega),← fo_eq hO (by omega),← fo_eq hO (by omega),← fo_eq hO (by omega)]
  --> ⊢ EI (fun x => Uf ‖x‖) (fo (i / 84)) (fo (j / 84)) (fo (i % 84)) (fo (j % 84)) = …
  refine (integral_prod _ (ui (i4 (fo_t _) (fo_t _) (fo_t _) (fo_t _)) mr)).symm.trans ?_
  --> ⊢ ∫ (z : Space × Space), fo (i / 84) z.1 * fo (j / 84) z.1 * (fo (i % 84) z.2 * fo (j % 84) z.2) * Uf ‖z.1 - z.2‖ ∂volume.prod volume = …
  refine ((volume_preserving_finTwoArrow Space).integral_comp' _).symm.trans ?_
  --> ⊢ ∫ (x : Fin 2 → Space), fo (i / 84) (MeasurableEquiv.finTwoArrow x).1 * fo (j / 84) (MeasurableEquiv.finTwoArrow x).1 * (fo (i % 84) (MeasurableEquiv.finTwoArrow x).2 * fo (j % 84) (MeasurableEquiv.finTwoArrow x).2) * Uf ‖(MeasurableEquiv.finTwoArrow x).1 - (MeasurableEquiv.finTwoArrow x).2‖ = …
  refine integral_congr_ae (.of_forall fun y => ?_)
  --> y : Fin 2 → Space  ⊢ (fun x => …) y = (fun x => …) y
  simp [pf]; /-> ⊢ fo (i / 84) (y 0) * fo (j / 84) (y 0) * (fo (i % 84) (y 1) * fo (j % 84) (y 1)) * Uf ‖y 0 - y 1‖ = Uf ‖y 0 - y 1‖ * (fo (i / 84) (y 0) * fo (i % 84) (y 1) * (fo (j / 84) (y 0) * fo (j % 84) (y 1))) -/ ring
lemma q4 (F : ℕ → ℕ → ℕ → ℕ → ℝ) : ∑ i ∈ range 7056,∑ j ∈ range 7056,F (i/84) (i%84) (j/84) (j%84)=s4 F :=
  (sum_congr rfl fun i _ => sum_range_div_mod 84 84 _).trans (sum_range_div_mod 84 84 fun p q => s2 (F p q))
lemma sdp (h : L.Facts) (m) : -Y0-6*nuv≤ s2 (fun p q => hone p q*ga m p q)+(∑ i ∈ range 7056,∑ j ∈ range 7056,YY i j*Ga m (i/84) (i%84) (j/84) (j%84))/2 := by
  have a : ∑ i ∈ range 7056,∑ j ∈ range 7056,YY i j*Ga m (i/84) (i%84) (j/84) (j%84)=s4 fun p q r s => Y3 p q r s*Ga m p q r s+Y3 q p s r*Ga m q p s r := by
    rw [← q4]; refine sum_congr rfl fun i hi => sum_congr rfl fun j hj => ?_
    --> i : ℕ;  hi : i ∈ range 7056;  j : ℕ;  hj : j ∈ range 7056
    --> ⊢ … = Y3 (i / 84) (i % 84) (j / 84) (j % 84) * Ga m (i / 84) (i % 84) (j / 84) (j % 84) + Y3 (i % 84) (i / 84) (j % 84) (j / 84) * Ga m (i % 84) (i / 84) (j % 84) (j / 84)
    simp only [YY,Yt_eq,swp_d (mem_range.1 hi),swp_d (mem_range.1 hj),Ga_s m (i%84)]; /-> ⊢ (… + …) * Ga m (i / 84) (i % 84) (j / 84) (j % 84) = Y3 (i / 84) (i % 84) (j / 84) (j % 84) * Ga m (i / 84) (i % 84) (j / 84) (j % 84) + Y3 (i % 84) (i / 84) (j % 84) (j / 84) * Ga m (i / 84) (i % 84) (j / 84) (j % 84) -/ ring
  have b : s4 (fun p q r s => Y3 q p s r*Ga m q p s r)=s4 fun p q r s => Y3 p q r s*Ga m p q r s := by rw [w12,w34]
  have c : s4 (fun p q r s => (if q=s then La p r else 0)*Ga m p q r s)=s2 fun p q => La p q*∑ r ∈ range 84,Ga m p r q r := by
    rw [w23]; refine s2c fun p _ q _ => ?_
    --> p : ℕ;  x✝¹ : p < 84;  q : ℕ;  x✝ : q < 84
    --> ⊢ s2 ((fun p q r s => (if r = s then La p q else 0) * Ga m p r q s) p q) = La p q * ∑ r ∈ range 84, Ga m p r q r
    rw [mul_sum]; /-> ⊢ s2 ((fun p q r s => (if r = s then La p q else 0) * Ga m p r q s) p q) = ∑ i ∈ range 84, La p q * Ga m p i q i -/ exact sum_congr rfl fun r hr => by simp [mem_range.1 hr]
  rw [a,s4a,b]; simp only [Y3,sub_mul,s4b,c]
  --> ⊢ -Y0 - 6 * nuv ≤ (s2 fun p q => hone p q * ga m p q) + (((s4 fun p q r s => Y2 p q r s * Ga m p q r s) - s2 fun p q => La p q * ∑ r ∈ range 84, Ga m p r q r) + ((s4 fun p q r s => Y2 p q r s * Ga m p q r s) - s2 fun p q => La p q * ∑ r ∈ range 84, Ga m p r q r)) / 2
  have d := psd_trace h.2.2.1.2 (ga_con m) fun p _ q _ => by
    --> p : ℕ;  x✝¹ : p < 84;  q : ℕ;  x✝ : q < 84
    --> ⊢ 5 * ga m p q - ∑ r ∈ range 84, Ga m p r q r = 5 * ga m q p - ∑ r ∈ range 84, Ga m q r p r
    rw [ga_s]; /-> ⊢ 5 * ga m q p - ∑ r ∈ range 84, Ga m p r q r = 5 * ga m q p - ∑ r ∈ range 84, Ga m q r p r -/ simp only [Ga,m.Γ_comm (2*p+_)]
  --> d : 0 ≤ ∑ i ∈ range 84, ∑ j ∈ range 84, La i j * (5 * ga m i j - ∑ r ∈ range 84, Ga m i r j r)
  have e : s2 (fun p q => La p q*ga m p q)=s2 (fun p q => La0 p q*ga m p q)/5 := by
    have : s2 (fun p q => La0 q p*ga m p q)=s2 (fun p q => La0 p q*ga m p q) := by
      rw [s2,sum_comm]; /-> ⊢ ∑ y ∈ range 84, ∑ x ∈ range 84, La0 y x * ga m x y = s2 fun p q => La0 p q * ga m p q -/ exact s2c fun p _ q _ => by rw [ga_s]
    simp only [s2,La,div_mul_eq_mul_div,← sum_div,add_mul,sum_add_distrib] at this ⊢; /-> this : ∑ x ∈ range 84, ∑ x_1 ∈ range 84, La0 x_1 x * ga m x x_1 = ∑ x ∈ range 84, ∑ x_1 ∈ range 84, La0 x x_1 * ga m x x_1  ⊢ (∑ x ∈ range 84, ∑ x_1 ∈ range 84, La0 x x_1 * ga m x x_1 + ∑ x ∈ range 84, ∑ x_1 ∈ range 84, La0 x_1 x * ga m x x_1) / 10 = (∑ x ∈ range 84, ∑ x_1 ∈ range 84, La0 x x_1 * ga m x x_1) / 5 -/ linarith
  have f : s2 (fun p q => (if p=q then nuv else 0)*ga m p q)=nuv*∑ p ∈ range 84,ga m p p := by
    rw [mul_sum]; /-> ⊢ (s2 fun p q => (if p = q then nuv else 0) * ga m p q) = ∑ i ∈ range 84, nuv * ga m i i -/ exact sum_congr rfl fun r hr => by simp [mem_range.1 hr]
  have g := sos m
  --> g : 0 ≤ (Y0 + s2 fun p q => Y1 p q * ga m p q) + s4 fun p q r s => Y2 p q r s * Ga m p q r s
  simp only [s2,La0,add_mul,sub_mul,mul_sub,sum_add_distrib,sum_sub_distrib,mul_left_comm _ (5:ℝ),← mul_sum] at d e f g ⊢
  --> d : 0 ≤ 5 * ∑ i ∈ range 84, ∑ i_1 ∈ range 84, La i i_1 * ga m i i_1 - ∑ x ∈ range 84, ∑ x_1 ∈ range 84, La x x_1 * ∑ r ∈ range 84, Ga m x r x_1 r
  --> e : ∑ x ∈ range 84, ∑ x_1 ∈ range 84, La x x_1 * ga m x x_1 = (∑ x ∈ range 84, ∑ x_1 ∈ range 84, hone x x_1 * ga m x x_1 - ∑ x ∈ range 84, ∑ x_1 ∈ range 84, Y1 x x_1 * ga m x x_1 + ∑ x ∈ range 84, ∑ x_1 ∈ range 84, (if x = x_1 then nuv else 0) * ga m x x_1) / 5
  --> f : ∑ x ∈ range 84, ∑ x_1 ∈ range 84, (if x = x_1 then nuv else 0) * ga m x x_1 = nuv * ∑ p ∈ range 84, ga m p p
  --> g : 0 ≤ Y0 + ∑ x ∈ range 84, ∑ x_1 ∈ range 84, Y1 x x_1 * ga m x x_1 + s4 fun p q r s => Y2 p q r s * Ga m p q r s
  --> ⊢ -Y0 - 6 * nuv ≤ ∑ x ∈ range 84, ∑ x_1 ∈ range 84, hone x x_1 * ga m x x_1 + (… - ∑ x ∈ range 84, ∑ x_1 ∈ range 84, La x x_1 * ∑ r ∈ range 84, Ga m x r x_1 r + (… - ∑ x ∈ range 84, ∑ x_1 ∈ range 84, La x x_1 * ∑ r ∈ range 84, Ga m x r x_1 r)) / 2
  linarith [mul_le_mul_of_nonneg_left (ga_tr m) h.2.2.1.1]
lemma ssw {α} (t : Finset α) (n) (M : ℕ → ℕ → ℝ) (F : α → ℕ → ℕ → ℝ) : ∑ i ∈ t,∑ a ∈ range n,∑ b ∈ range n,M a b*F i a b=∑ a ∈ range n,∑ b ∈ range n,M a b*∑ i ∈ t,F i a b := by
  simp only [mul_sum]; rw [sum_comm]; /-> ⊢ ∑ y ∈ range n, ∑ x ∈ t, ∑ b ∈ range n, M y b * F x y b = ∑ x ∈ range n, ∑ x_1 ∈ range n, ∑ i ∈ t, M x x_1 * F i x x_1 -/ exact sum_congr rfl fun _ _ => sum_comm
lemma pot_le (x : Config 6) : ∑ i,vone (x i)+(∑ i,∑ j ∈ Iio i,Vs ‖x i-x j‖)+cst≤(molecule 6 3 (dilated 0.83 nuclei)).potential x := by
  have := (posKernel_gaussian (a:=0.0125) (by norm_num)).onsager x (range 3) (fun _ => 2) rp
  --> this : ∑ i, (∑ a ∈ range 3, 2 * rexp (-125e-4 * ‖x i - rp a‖ ^ 2) - rexp (-125e-4 * ‖x i - x i‖ ^ 2) / 2) - (∑ a ∈ range 3, ∑ b ∈ range 3, 2 * rexp (-125e-4 * ‖rp a - rp b‖ ^ 2) * 2) / 2 ≤ ∑ i, ∑ j < i, rexp (-125e-4 * ‖x i - x j‖ ^ 2)
  have e (a b) : ∑ k ∈ range 3,(RP a k-RP b k)^2=‖rp a-rp b‖^2 := by simp [EuclideanSpace.real_norm_sq_eq,Fin.sum_univ_three,sum_range_succ,rp]
  have c : ∑ i : Fin 6,∑ j ∈ Iio i,(0.005:ℝ)=0.075 := by simp only [sum_const,Fin.card_Iio]; /-> ⊢ ∑ x, ↑x • 5e-3 = 75e-3 -/ norm_num [Fin.sum_univ_succ]
  simp only [molecule,nrep_eq,cst,e]
  --> ⊢ … + (nrep 0.83 - 0.753 - 0.452 * ∑ x ∈ range 3, ∑ x_1 ∈ range 3, rexp (-125e-4 * ‖rp x - rp x_1‖ ^ 2)) ≤ coulomb (dilated 0.83 nuclei) x + nrep 0.83
  simp only [coulomb,dil_eq,List.map,List.sum_cons,List.sum_nil,vone,Vs,kg,sum_add_distrib,sum_sub_distrib,c]
  simp only [sum_range_succ,sum_range_zero,sub_self,norm_zero,zero_pow two_ne_zero,mul_zero,exp_zero,div_eq_mul_inv,← mul_sum,sum_add_distrib,sum_sub_distrib,sum_const,card_univ,Fintype.card_fin,nsmul_eq_mul,Nat.cast_ofNat] at this ⊢
  linarith
lemma hlf {a : ℕ} (h : a<2) (p : ℕ) : (2*p+a)/2=p := by omega
lemma lower (hA : A.Facts) (hO : O.Facts) (h : L.Facts) : cst-3.18-Y0-6*nuv≤curve 0.83 := by
  refine (regular_molecule _ _ _).le_groundEnergy_iff_states.2 fun ψ ⟨a,b,hP,N⟩ => ?_
  --> ψ : (Fin 6 → Space) → ℝ;  x✝ : (molecule 6 3 (dilated 0.83 nuclei)).IsState ψ;  a : ContDiff ℝ (↑⊤) ψ
  --> b : HasCompactSupport ψ;  hP : (molecule 6 3 (dilated 0.83 nuclei)).Allowed ψ
  --> N : ∫ (x : Fin 6 → Space), ψ x ^ 2 = 1
  --> ⊢ cst - 3.18 - Y0 - 6 * nuv ≤ (molecule 6 3 (dilated 0.83 nuclei)).energy ψ
  have T : Test ψ := ⟨a,b⟩
  obtain ⟨m,g1,g2⟩ := exists_spinOrbitals (up:=3) (n:=168) (·%2) (f:=fun p => fo (p/2)) (by omega) hP (by fun_prop) N (fun _ _ => (fo_t _).rapid) (by simp only [FSF_eq hO]; /-> ⊢ psd 168 fun p q => SpinOrbitals.δ p q - SpinOrbitals.δ (p % 2) (q % 2) * FSF (p / 2) (q / 2) -/ exact hO.2.2.2.2.1)
  --> m : SpinOrbitals (fun x => x % 2) (spinCount 6 3)
  --> g1 : ∀ p < 168, ∀ q < 168, p % 2 = q % 2 → m.γ p q = spinRdm₁ 3 ψ (p % 2) (fo (p / 2)) (fo (q / 2))
  --> g2 : ∀ p < 168, ∀ q < 168, ∀ r < 168, ∀ s < 168, p % 2 = r % 2 → q % 2 = s % 2 → m.Γ p q r s = spinRdm₂ 3 ψ (p % 2) (q % 2) (fo (p / 2)) (fo (q / 2)) (fo (r / 2)) (fo (s / 2))
  have qq (n) (M : ℕ → ℕ → ℝ) (x : ℕ → ℝ) : ∑ a ∈ range n,∑ b ∈ range n,M a b*(x a*x b)=quad n M x := sum_congr rfl fun _ _ => sum_congr rfl fun _ _ => by ring
  have o (i) := lift₁ T i (e:= -0.53) (t:=range 84) (M:=fun a b => -hone a b) (f:=fo) vone_w (fun _ _ => by fun_prop) fun u hu => by
    --> i : Fin 6;  u : Space → ℝ;  hu : Test u
    --> ⊢ -0.53 * ∫ (y : Space), u y ^ 2 ≤ form₁ vone u u + ∑ a ∈ range 84, ∑ b ∈ range 84, -hone a b * ((∫ (y : Space), fo a y * u y) * ∫ (y : Space), fo b y * u y)
    rw [qq,quad_neg]; /-> ⊢ -0.53 * ∫ (y : Space), u y ^ 2 ≤ form₁ vone u u + -quad 84 hone fun a => ∫ (y : Space), fo a y * u y -/ linarith [onebody hO hu.trial]
  --> o : ∀ (i : Fin 6), -0.53 * ∫ (x : Config 6), ψ x ^ 2 ≤ ((∫ (x : Config 6), gradSqOf i ψ x) / 2 + ∫ (x : Config 6), vone (x i) * ψ x ^ 2) + ∑ a ∈ range 84, ∑ b ∈ range 84, -hone a b * rdm₁ ψ i (fo a) (fo b)
  have vw {n} (i j : Fin n) : Weight fun y : Config n => Vs ‖y i-y j‖ := by
    have : Weight fun y : Config n => exp (-0.0125*‖y i-y j‖^2) := (Mild.mono (W:=fun _ => 1) (by fun_prop) (Continuous.aestronglyMeasurable (by fun_prop)) fun x => by simp; positivity).weight
    have k (f : Config n → ℝ) (_ : Weight f) : Weight fun y : Config n => 1/‖y i-y j‖-0.226*f y+0.005 := by fun_prop
    exact k _ this
  have t (i j) (ij : i≠j) : ∑ a ∈ range 7056,∑ b ∈ range 7056,YY a b*rdm₂ ψ i j (pf a) (pf b)≤∫ x,Vs ‖x i-x j‖*ψ x^2 := by
    have := lift₂ T ij (c:=0) (e:=0) (t:=range 7056) (M:=fun a b => -YY a b) (f:=pf) (vw 0 1) (fun _ _ => by fun_prop) fun u hu _ => by
      --> u : (Fin 2 → Space) → ℝ;  hu : Test u
      --> x✝ : (∀ (x : Fin 6 → Space), ψ (x ∘ ⇑(Equiv.swap i j)) = -ψ x) → Pauli 2 u
      --> ⊢ 0 * ∫ (y : Fin 2 → Space), u y ^ 2 ≤ (0 * ((∫ (y : Config 2), gradSqOf 0 u y) + ∫ (y : Config 2), gradSqOf 1 u y) + ∫ (y : Config 2), Vs ‖y 0 - y 1‖ * u y ^ 2) + ∑ a ∈ range 7056, ∑ b ∈ range 7056, -YY a b * ((∫ (y : Config 2), pf a y * u y) * ∫ (y : Config 2), pf b y * u y)
      rw [qq,quad_neg]; /-> ⊢ 0 * ∫ (y : Fin 2 → Space), u y ^ 2 ≤ … + -quad 7056 YY fun a => ∫ (y : Config 2), pf a y * u y -/ linarith [two_le hA hO h hu]
    --> this : 0 * ∫ (x : Config 6), ψ x ^ 2 ≤ (0 * ((∫ (x : Config 6), gradSqOf i ψ x) + ∫ (x : Config 6), gradSqOf j ψ x) + ∫ (x : Config 6), Vs ‖![x i, x j] 0 - ![x i, x j] 1‖ * ψ x ^ 2) + ∑ a ∈ range 7056, ∑ b ∈ range 7056, -YY a b * rdm₂ ψ i j (pf a) (pf b)
    simpa using this
  have t2 := sum_le_sum fun (i : Fin 6) (_ : i ∈ univ) => sum_le_sum fun j (hj : j ∈ Iio i) => add_le_add (t i j (mem_Iio.1 hj).ne') ((t j i (mem_Iio.1 hj).ne).trans_eq (show _=∫ x,Vs ‖x i-x j‖*ψ x^2 by congr! 4; /-> x✝ : Fin 6 → Space  ⊢ ‖x✝ j - x✝ i‖ = ‖x✝ i - x✝ j‖ -/ exact norm_sub_rev _ _))
  --> t2 : ∑ i, ∑ i_1 < i, (∑ a ∈ range 7056, ∑ b ∈ range 7056, YY a b * rdm₂ ψ i i_1 (pf a) (pf b) + ∑ a ∈ range 7056, ∑ b ∈ range 7056, YY a b * rdm₂ ψ i_1 i (pf a) (pf b)) ≤ ∑ i, ∑ i_1 < i, ((∫ (x : Fin 6 → Space), Vs ‖x i - x i_1‖ * ψ x ^ 2) + ∫ (x : Fin 6 → Space), Vs ‖x i - x i_1‖ * ψ x ^ 2)
  rw [sum_pairs_by_spin 3 fun i j => ∑ a ∈ range 7056,∑ b ∈ range 7056,YY a b*rdm₂ ψ i j (pf a) (pf b)] at t2
  --> t2 : ∑ s ∈ range 2, ∑ t ∈ range 2, ∑ i with spin 3 i = s, ∑ j with spin 3 j = t ∧ j ≠ i, ∑ a ∈ range 7056, ∑ b ∈ range 7056, YY a b * rdm₂ ψ i j (pf a) (pf b) ≤ …
  simp only [ssw _ 7056 YY,sum_add_distrib] at t2
  --> t2 : ∑ a ∈ range 7056, ∑ b ∈ range 7056, YY a b * ∑ i ∈ range 2, ∑ i_1 ∈ range 2, ∑ i with spin 3 i = i, ∑ i_2 with spin 3 i_2 = i_1 ∧ i_2 ≠ i, rdm₂ ψ i i_2 (pf a) (pf b) ≤ (∑ x, ∑ x_1 < x, ∫ (x_2 : Fin 6 → Space), Vs ‖x_2 x - x_2 x_1‖ * ψ x_2 ^ 2) + ∑ x, ∑ x_1 < x, ∫ (x_2 : Fin 6 → Space), Vs ‖x_2 x - x_2 x_1‖ * ψ x_2 ^ 2
  have t3 := (le_of_eq (a:=∑ i ∈ range 7056,∑ j ∈ range 7056,YY i j*Ga m (i/84) (i%84) (j/84) (j%84)) (by
    --> ⊢ ∑ i ∈ range 7056, ∑ j ∈ range 7056, YY i j * Ga m (i / 84) (i % 84) (j / 84) (j % 84) = ∑ a ∈ range 7056, ∑ b ∈ range 7056, YY a b * ∑ i ∈ range 2, ∑ i_1 ∈ range 2, ∑ i with spin 3 i = i, ∑ i_2 with spin 3 i_2 = i_1 ∧ i_2 ≠ i, rdm₂ ψ i i_2 (pf a) (pf b)
    refine sum_congr rfl fun i hi => sum_congr rfl fun j hj => congrArg _ (sum_congr rfl fun a ha => sum_congr rfl fun b hb => ?_)
    --> i : ℕ;  hi : i ∈ range 7056;  j : ℕ;  hj : j ∈ range 7056;  a : ℕ;  ha : a ∈ range 2;  b : ℕ
    --> hb : b ∈ range 2
    --> ⊢ m.Γ (2 * (i / 84) + a) (2 * (i % 84) + b) (2 * (j / 84) + a) (2 * (j % 84) + b) = ∑ i_1 with spin 3 i_1 = a, ∑ i_2 with spin 3 i_2 = b ∧ i_2 ≠ i_1, rdm₂ ψ i_1 i_2 (pf i) (pf j)
    simp only [mem_range] at hi hj ha hb
    --> hi : i < 7056;  hj : j < 7056;  ha : a < 2;  hb : b < 2
    rw [g2 _ (by omega) _ (by omega) _ (by omega) _ (by omega) (by omega) (by omega),show (2*(i/84)+a)%2=a by omega,show (2*(i%84)+b)%2=b by omega]; simp only [hlf ha,hlf hb]; rfl)).trans t2
  --> t3 : ∑ i ∈ range 7056, ∑ j ∈ range 7056, YY i j * Ga m (i / 84) (i % 84) (j / 84) (j % 84) ≤ (∑ x, ∑ x_1 < x, ∫ (x_2 : Fin 6 → Space), Vs ‖x_2 x - x_2 x_1‖ * ψ x_2 ^ 2) + ∑ x, ∑ x_1 < x, ∫ (x_2 : Fin 6 → Space), Vs ‖x_2 x - x_2 x_1‖ * ψ x_2 ^ 2
  have o2 := sum_le_sum fun i (_ : i ∈ univ) => o i
  --> o2 : ∑ i, -0.53 * ∫ (x : Config 6), ψ x ^ 2 ≤ ∑ i, (((∫ (x : Config 6), gradSqOf i ψ x) / 2 + ∫ (x : Config 6), vone (x i) * ψ x ^ 2) + ∑ a ∈ range 84, ∑ b ∈ range 84, -hone a b * rdm₁ ψ i (fo a) (fo b))
  simp only [sum_add_distrib,neg_mul,sum_neg_distrib,ssw _ 84 hone,N,sum_const,card_univ,Fintype.card_fin,nsmul_eq_mul,Nat.cast_ofNat] at o2
  --> o2 : -(6 * (0.53 * 1)) ≤ (∑ x, (∫ (x_1 : Config 6), gradSqOf x ψ x_1) / 2 + ∑ x, ∫ (x_1 : Config 6), vone (x_1 x) * ψ x_1 ^ 2) + -∑ a ∈ range 84, ∑ b ∈ range 84, hone a b * ∑ i, rdm₁ ψ i (fo a) (fo b)
  have o3 : s2 (fun p q => hone p q*ga m p q)=∑ p ∈ range 84,∑ q ∈ range 84,hone p q*∑ i,rdm₁ ψ i (fo p) (fo q) := s2c fun p _ q _ => by
    --> p : ℕ;  x✝¹ : p < 84;  q : ℕ;  x✝ : q < 84
    --> ⊢ hone p q * ga m p q = hone p q * ∑ i, rdm₁ ψ i (fo p) (fo q)
    rw [sum_by_spin 3]; refine congrArg _ (sum_congr rfl fun a ha => ?_)
    --> a : ℕ;  ha : a ∈ range 2
    --> ⊢ m.γ (2 * p + a) (2 * q + a) = ∑ i with spin 3 i = a, rdm₁ ψ i (fo p) (fo q)
    rw [mem_range] at ha
    --> ha : a < 2
    rw [g1 _ (by omega) _ (by omega) (by omega),show (2*p+a)%2=a by omega]; simp only [hlf ha]; /-> ⊢ spinRdm₁ 3 ψ a (fo p) (fo q) = ∑ i with spin 3 i = a, rdm₁ ψ i (fo p) (fo q) -/ rfl
  have W := (regular_molecule 6 3 (dilated 0.83 nuclei)).weight
  --> W : Weight (molecule 6 3 (dilated 0.83 nuclei)).potential
  have k (v : Fin 6 → Fin 6 → Config 6 → ℝ) (hv : ∀ i j,Weight (v i j)) (V : Config 6 → ℝ) (hV : Weight V) (l : ∀ x,∑ i,vone (x i)+(∑ i,∑ j ∈ Iio i,v i j x)+cst≤V x) :
      (∑ i,∫ x,vone (x i)*ψ x^2)+(∑ i,∑ j ∈ Iio i,∫ x,v i j x*ψ x^2)+cst≤∫ x,V x*ψ x^2 := by
    have : ∫ x,(∑ i,vone (x i)+(∑ i,∑ j ∈ Iio i,v i j x)+cst)*ψ x^2≤∫ x,V x*ψ x^2 := integral_mono (by fun_prop) (by fun_prop) fun x => mul_le_mul_of_nonneg_right (l x) (sq_nonneg _)
    simpa (disch := fun_prop) only [add_mul,sum_mul,integral_add,integral_finsetSum,integral_const_mul,N,mul_one] using this
  have k := k _ vw _ W pot_le
  --> k : (… + ∑ i, ∑ j < i, ∫ (x : Config 6), Vs ‖x i - x j‖ * ψ x ^ 2) + cst ≤ ∫ (x : Config 6), (molecule 6 3 (dilated 0.83 nuclei)).potential x * ψ x ^ 2
  rw [energy_eq W T.trial]
  --> ⊢ cst - 3.18 - Y0 - 6 * nuv ≤ ∑ i, (∫ (x : Config 6), gradSqOf i ψ x) / (2 * ….mass i) + ∫ (x : Fin 6 → Space), (molecule 6 3 (dilated 0.83 nuclei)).potential x * ψ x ^ 2
  simp only [show ∀ i,(molecule 6 3 (dilated 0.83 nuclei)).mass i=1 from fun _ => rfl,mul_one]
  --> ⊢ cst - 3.18 - Y0 - 6 * nuv ≤ ∑ x, (∫ (x_1 : Config 6), gradSqOf x ψ x_1) / 2 + …
  linarith [sdp h m]
end
end

-- Module U
def U.Facts : Prop :=
  (∀ «g» : ℕ, «g» < (6 : ℕ) → (((0 : ℝ) < (Numerics.«ut» «g»)) ∧ (((0 : ℝ) < (Numerics.«ue» «g»)) ∧ (∀ «i» : ℕ, «i» < (26 : ℕ) → ((0 : ℝ) < (Numerics.«uW» «g» «i» «i»)))))) ∧
  (∀ «g» : ℕ, «g» < (6 : ℕ) → (∀ «k» : ℕ, «k» < (Numerics.«uD» «g») → ((∀ «i» : ℕ, «i» < (6 : ℕ) → … (the rest restates the numerics in Lean)
section
open MeasureTheory QM Numerics Finset Real
noncomputable section
open QM.CI
lemma tau (a b c d : Prop) : (a ∧ c ∧ b ∧ d) ↔ a ∧ b ∧ c ∧ d := by tauto
lemma sb {A B : Finset ℕ} {p r q s x : ℕ} (h : (A.erase p).erase r ⊆ (B.erase q).erase s) (hx : x ∈ A \ B) : x ∈ ({p,r} : Finset ℕ) := by have := @h x; /-> this : x ∈ (A.erase p).erase r → x ∈ (B.erase q).erase s -/ grind
def DA (g k : ℕ) := (range 6).image (ul g k)
lemma uo_z (g k p) : uo g k p=0 ↔ p ∉ DA g k := by simp [uo,DA]
lemma usub_z (g k l p r q s) : usub g k l p r q s=0 ↔ ((DA g k).erase p).erase r ⊆ ((DA g l).erase q).erase s := by
  have : usub g k l p r q s=0 ↔ ∀ x ∈ DA g k,x=p ∨ x=r ∨ ¬(x ∉ DA g l ∨ x=q ∨ x=s) := by
    rw [DA,forall_mem_image]; /-> ⊢ usub g k l p r q s = 0 ↔ ∀ ⦃x : ℕ⦄, x ∈ range 6 → ul g k x = p ∨ ul g k x = r ∨ ¬(ul g k x ∉ DA g l ∨ ul g k x = q ∨ ul g k x = s) -/ simp only [usub,sum_eq_zero_iff,uo_z,ite_eq_left_iff,one_ne_zero,imp_false,not_not]
  rw [this]; simp only [subset_iff,mem_erase]; /-> ⊢ (∀ x ∈ DA g k, x = p ∨ x = r ∨ ¬(x ∉ DA g l ∨ x = q ∨ x = s)) ↔ ∀ ⦃x : ℕ⦄, x ≠ r ∧ x ≠ p ∧ x ∈ DA g k → x ≠ s ∧ x ≠ q ∧ x ∈ DA g l -/ exact forall_congr' fun x => by grind
lemma dotb {A : Finset ℕ} (h : A ⊆ range 52) (B) : dot 52 (basis A) (basis B)=if A ⊆ B ∧ B ⊆ A then 1 else 0 := by
  rw [dot_basis h]; /-> ⊢ basis B A = if A ⊆ B ∧ B ⊆ A then 1 else 0 -/ simp only [basis,Pi.single_apply,subset_antisymm_iff]
structure Gd (g k : ℕ) : Prop where
  inj : Set.InjOn (ul g k) (range 6)
  sub : DA g k ⊆ range 52
lemma Gd.ph {g k} (h : Gd g k) (p) : phase p (DA g k)=uph g k p := prod_image h.inj
lemma Gd.miss {g k} (h : Gd g k) (l) : umiss g k l=(DA g k \ DA g l).card := by
  rw [sdiff_eq_filter,card_filter]; simp only [umiss,uo_z]; /-> ⊢ (∑ x ∈ range 6, if ul g k x ∉ DA g l then 1 else 0) = ∑ i ∈ DA g k, if i ∉ DA g l then 1 else 0 -/ exact (sum_image (f:=fun x => if x ∉ DA g l then 1 else 0) h.inj).symm
lemma Gd.sum {g k} (h : Gd g k) (F : ℕ → ℝ) (z : ∀ p ∉ DA g k,F p=0) : ∑ p ∈ range 52,F p=∑ a ∈ range 6,F (ul g k a) :=
  (sum_subset h.sub fun p _ => z p).symm.trans (sum_image h.inj)
lemma ph_e {A : Finset ℕ} {p} (h : p ∈ A) (r) : phase r (A.erase p)=phase r A*(if p<r then -1 else 1) := by
  rw [phase,phase,← mul_prod_erase _ _ h]; split_ifs <;> ring
lemma mDA (g k) {a} (h : a ∈ range 6) : ul g k a ∈ DA g k := mem_image_of_mem _ h
lemma el0 {g k l} (a : Gd g k) (b : Gd g l) : dot 52 (basis (DA g k)) (basis (DA g l))=if umiss g k l=0 ∧ umiss g l k=0 then 1 else 0 := by
  simp only [dotb a.sub,a.miss,b.miss,card_eq_zero,sdiff_eq_empty_iff_subset]
def X1 (g k l : ℕ) (H : ℕ → ℕ → ℝ) := if 1<umiss g k l then 0 else ∑ a ∈ range 6,∑ b ∈ range 6,H (ul g k a) (ul g l b)*d1 g k l (ul g k a) (ul g l b)
lemma el1 {g k l} (a : Gd g k) (b : Gd g l) (H : ℕ → ℕ → ℝ) : ∑ p ∈ range 52,∑ q ∈ range 52,H p q*dot 52 (ann p (basis (DA g k))) (ann q (basis (DA g l)))=X1 g k l H := by
  trans ∑ a ∈ range 6,∑ b ∈ range 6,H (ul g k a) (ul g l b)*d1 g k l (ul g k a) (ul g l b)
  --> ⊢ … = ∑ a ∈ range 6, ∑ b ∈ range 6, H (ul g k a) (ul g l b) * d1 g k l (ul g k a) (ul g l b)
  · rw [a.sum _ fun p hp => by simp [ann_basis p,hp]]; refine sum_congr rfl fun i hi => ?_
    --> i : ℕ;  hi : i ∈ range 6
    --> ⊢ ∑ q ∈ range 52, H (ul g k i) q * ((dot 52) ((ann (ul g k i)) (basis (DA g k)))) ((ann q) (basis (DA g l))) = ∑ b ∈ range 6, H (ul g k i) (ul g l b) * d1 g k l (ul g k i) (ul g l b)
    rw [b.sum _ fun p hp => by simp [ann_basis p,hp]]; refine sum_congr rfl fun j hj => congrArg _ ?_
    --> j : ℕ;  hj : j ∈ range 6  ⊢ … ((ann (ul g l j)) (basis (DA g l))) = d1 g k l (ul g k i) (ul g l j)
    simp only [ann_basis,mDA _ _ hi,mDA _ _ hj,if_true,map_smul,LinearMap.smul_apply,smul_eq_mul,dotb ((erase_subset _ _).trans a.sub),d1,usub_z,erase_idem,a.ph,b.ph]
    --> ⊢ uph g l (ul g l j) * (uph g k (ul g k i) * if (DA g k).erase (ul g k i) ⊆ (DA g l).erase (ul g l j) ∧ (DA g l).erase (ul g l j) ⊆ (DA g k).erase (ul g k i) then 1 else 0) = if (DA g k).erase (ul g k i) ⊆ (DA g l).erase (ul g l j) ∧ (DA g l).erase (ul g l j) ⊆ (DA g k).erase (ul g k i) then uph g k (ul g k i) * uph g l (ul g l j) else 0
    split_ifs <;> ring
  --> ⊢ ∑ a ∈ range 6, ∑ b ∈ range 6, H (ul g k a) (ul g l b) * d1 g k l (ul g k a) (ul g l b) = X1 g k l H
  unfold X1; split_ifs with h; swap; /-> h : ¬1 < umiss g k l  ⊢ … = ∑ a ∈ range 6, ∑ b ∈ range 6, H (ul g k a) (ul g l b) * d1 g k l (ul g k a) (ul g l b) -/ rfl
  --> h : 1 < umiss g k l
  --> ⊢ ∑ a ∈ range 6, ∑ b ∈ range 6, H (ul g k a) (ul g l b) * d1 g k l (ul g k a) (ul g l b) = 0
  refine sum_eq_zero fun i _ => sum_eq_zero fun j _ => ?_
  --> i : ℕ;  x✝¹ : i ∈ range 6;  j : ℕ;  x✝ : j ∈ range 6
  --> ⊢ H (ul g k i) (ul g l j) * d1 g k l (ul g k i) (ul g l j) = 0
  rw [d1,if_neg,mul_zero]; rintro ⟨s,-⟩; rw [usub_z] at s
  --> s : ((DA g k).erase (ul g k i)).erase (ul g k i) ⊆ ((DA g l).erase (ul g l j)).erase (ul g l j)
  --> ⊢ False
  have : DA g k \ DA g l ⊆ {ul g k i} := fun x hx => by have := sb s hx; /-> x : ℕ;  hx : x ∈ DA g k \ DA g l;  this : x ∈ {ul g k i, ul g k i}  ⊢ x ∈ {ul g k i} -/ rwa [pair_eq_singleton] at this
  have := card_le_card this; rw [← a.miss,card_singleton] at this; /-> this : umiss g k l ≤ 1 -/ omega
def x2 (g k l : ℕ) (H : ℕ → ℕ → ℕ → ℕ → ℝ) (p q r s : ℕ) := if (p%2=q%2 ∧ r%2=s%2) ∧ (¬r=p ∧ ¬s=q ∧ usub g k l p r q s=0 ∧ usub g l k q s p r=0) then
  H p q r s*((uph g k p*uph g k r*(if p<r then -1 else 1))*(uph g l q*uph g l s*(if q<s then -1 else 1))) else 0
def X2 (g k l : ℕ) (H : ℕ → ℕ → ℕ → ℕ → ℝ) := if 2<umiss g k l then 0 else ∑ a ∈ range 6,∑ b ∈ range 6,∑ c ∈ range 6,∑ d ∈ range 6,x2 g k l H (ul g k a) (ul g l b) (ul g k c) (ul g l d)
lemma el2 {g k l} (a : Gd g k) (b : Gd g l) (H : ℕ → ℕ → ℕ → ℕ → ℝ) : ∑ p ∈ range 52,∑ q ∈ range 52,∑ r ∈ range 52,∑ s ∈ range 52,(if p%2=q%2 ∧ r%2=s%2 then H p q r s else 0)*dot 52 (ann r (ann p (basis (DA g k)))) (ann s (ann q (basis (DA g l))))=X2 g k l H := by
  trans ∑ a ∈ range 6,∑ b ∈ range 6,∑ c ∈ range 6,∑ d ∈ range 6,x2 g k l H (ul g k a) (ul g l b) (ul g k c) (ul g l d)
  --> ⊢ … = ∑ a ∈ range 6, ∑ b ∈ range 6, ∑ c ∈ range 6, ∑ d ∈ range 6, x2 g k l H (ul g k a) (ul g l b) (ul g k c) (ul g l d)
  · have z {A : Finset ℕ} {r} (h : r ∉ A) (p) : ann r (ann p (basis A))=0 := by rw [ann_ann]; /-> ⊢ -(ann p) ((ann r) (basis A)) = 0 -/ simp [ann_basis r,h]
    have y {A : Finset ℕ} {p r} (h : p ∈ A) (k : r ∈ A) : ann r (ann p (basis A))=(if ¬r=p then phase p A*phase r A*(if p<r then -1 else 1) else 0) • basis ((A.erase p).erase r) := by
      rw [ann_basis,if_pos h,map_smul,ann_basis]
      --> ⊢ (phase p A • if r ∈ A.erase p then phase r (A.erase p) • basis ((A.erase p).erase r) else 0) = …
      by_cases e : r=p
      --> e : r = p
      · simp [e]
      --> e : ¬r = p
      · rw [if_pos (mem_erase.2 ⟨e,k⟩),if_pos e,ph_e h,smul_smul,mul_assoc]
    rw [a.sum _ fun p hp => by simp [ann_basis p,hp]]; refine sum_congr rfl fun i hi => ?_
    --> i : ℕ;  hi : i ∈ range 6
    --> ⊢ ∑ q ∈ range 52, ∑ r ∈ range 52, ∑ s ∈ range 52, (if ul g k i % 2 = q % 2 ∧ r % 2 = s % 2 then H (ul g k i) q r s else 0) * ((dot 52) ((ann r) ((ann (ul g k i)) (basis (DA g k))))) … = ∑ b ∈ range 6, ∑ c ∈ range 6, ∑ d ∈ range 6, x2 g k l H (ul g k i) (ul g l b) (ul g k c) (ul g l d)
    rw [b.sum _ fun p hp => by simp [ann_basis p,hp]]; refine sum_congr rfl fun j hj => ?_
    --> j : ℕ;  hj : j ∈ range 6
    --> ⊢ ∑ r ∈ range 52, ∑ s ∈ range 52, (if ul g k i % 2 = ul g l j % 2 ∧ r % 2 = s % 2 then H (ul g k i) (ul g l j) r s else 0) * … ((ann s) ((ann (ul g l j)) (basis (DA g l)))) = ∑ c ∈ range 6, ∑ d ∈ range 6, x2 g k l H (ul g k i) (ul g l j) (ul g k c) (ul g l d)
    rw [a.sum _ fun p hp => by simp [z hp]]; refine sum_congr rfl fun m hm => ?_
    --> m : ℕ;  hm : m ∈ range 6
    --> ⊢ ∑ s ∈ range 52, (if ul g k i % 2 = ul g l j % 2 ∧ ul g k m % 2 = s % 2 then H (ul g k i) (ul g l j) (ul g k m) s else 0) * ((dot 52) ((ann (ul g k m)) ((ann (ul g k i)) (basis (DA g k))))) … = ∑ d ∈ range 6, x2 g k l H (ul g k i) (ul g l j) (ul g k m) (ul g l d)
    rw [b.sum _ fun p hp => by simp [z hp]]; refine sum_congr rfl fun n hn => ?_
    --> n : ℕ;  hn : n ∈ range 6
    --> ⊢ (if ul g k i % 2 = ul g l j % 2 ∧ ul g k m % 2 = ul g l n % 2 then H (ul g k i) (ul g l j) (ul g k m) (ul g l n) else 0) * … ((ann (ul g l n)) ((ann (ul g l j)) (basis (DA g l)))) = x2 g k l H (ul g k i) (ul g l j) (ul g k m) (ul g l n)
    rw [y (mDA _ _ hi) (mDA _ _ hm),y (mDA _ _ hj) (mDA _ _ hn)]
    --> ⊢ … * ((dot 52) ((if ¬ul g k m = ul g k i then phase (ul g k i) (DA g k) * phase (ul g k m) (DA g k) * if ul g k i < ul g k m then -1 else 1 else 0) • basis (((DA g k).erase (ul g k i)).erase (ul g k m)))) ((if ¬ul g l n = ul g l j then phase (ul g l j) (DA g l) * phase (ul g l n) (DA g l) * if ul g l j < ul g l n then -1 else 1 else 0) • basis (((DA g l).erase (ul g l j)).erase (ul g l n))) = …
    simp only [map_smul,LinearMap.smul_apply,smul_eq_mul,dotb ((erase_subset _ _).trans ((erase_subset _ _).trans a.sub)),x2,usub_z,a.ph,b.ph,ite_zero_mul_ite_zero]
    exact if_congr (tau _ _ _ _) (by ring) rfl
  --> ⊢ ∑ a ∈ range 6, ∑ b ∈ range 6, ∑ c ∈ range 6, ∑ d ∈ range 6, x2 g k l H (ul g k a) (ul g l b) (ul g k c) (ul g l d) = X2 g k l H
  unfold X2; split_ifs with h; swap; /-> h : ¬2 < umiss g k l  ⊢ … = ∑ a ∈ range 6, ∑ b ∈ range 6, ∑ c ∈ range 6, ∑ d ∈ range 6, x2 g k l H (ul g k a) (ul g l b) (ul g k c) (ul g l d) -/ rfl
  --> h : 2 < umiss g k l
  --> ⊢ ∑ a ∈ range 6, ∑ b ∈ range 6, ∑ c ∈ range 6, ∑ d ∈ range 6, x2 g k l H (ul g k a) (ul g l b) (ul g k c) (ul g l d) = 0
  refine sum_eq_zero fun i _ => sum_eq_zero fun j _ => sum_eq_zero fun m _ => sum_eq_zero fun n _ => if_neg ?_
  --> i : ℕ;  x✝³ : i ∈ range 6;  j : ℕ;  x✝² : j ∈ range 6;  m : ℕ;  x✝¹ : m ∈ range 6;  n : ℕ
  --> x✝ : n ∈ range 6
  --> ⊢ ¬((ul g k i % 2 = ul g l j % 2 ∧ ul g k m % 2 = ul g l n % 2) ∧ ¬ul g k m = ul g k i ∧ ¬ul g l n = ul g l j ∧ usub g k l (ul g k i) (ul g k m) (ul g l j) (ul g l n) = 0 ∧ usub g l k (ul g l j) (ul g l n) (ul g k i) (ul g k m) = 0)
  rintro ⟨-,-,-,s,-⟩; rw [usub_z] at s
  --> s : ((DA g k).erase (ul g k i)).erase (ul g k m) ⊆ ((DA g l).erase (ul g l j)).erase (ul g l n)
  --> ⊢ False
  have : DA g k \ DA g l ⊆ {ul g k i,ul g k m} := fun x hx => sb s hx
  have := (card_le_card this).trans card_le_two; rw [← a.miss] at this; /-> this : umiss g k l ≤ 2 -/ omega
def ob (g : ℕ) := combine 70 (fun p => ch (1536+70*g+p)) (uU g)
def wv (g : ℕ) := wave 6 3 52 (·%2) (fun p => ob g (p/2)) (∑ k ∈ range (uD g),uv g k • basis (DA g k))
def S0 : Particles 6 := ⟨fun _ => 1,fun _ => 0,fun _ => True⟩
lemma wv_ok (hA : A.Facts) (h : U.Facts) {g} (hg : g<6) : Trial (wv g) ∧ (∫ x,wv g x*wv g x)=uN g ∧ form S0 (wv g) (wv g)=u1 g 0 ∧
    form (molecule 6 3 (dilated (ut g) nuclei)) (wv g) (wv g)=nrep (ut g)*uN g+u1 g 1+u2 g/2 := by
  have o : Orbitals 26 (ob g) := orbitals_of_gramSchmidt (fun _ _ => ch_t _) (uS g) (uC g) (uW g) (fun _ _ _ _ => iS_eq _ _) (fun j _ i _ => by rw [uW]) (fun i p => by rw [uU]) (h.1 g hg).2.2
  have so : CI.SpinOrbitals 52 (·%2) fun p => ob g (p/2) := CI.SpinOrbitals.interleave (φ:=fun _ => ob g) fun _ _ => o
  have gd {k} (hk : k ∈ range (uD g)) : Gd g k := by
    have f := (h.2.1 g hg k (mem_range.1 hk)).1
    --> f : ∀ i < 6, ul g k i < 52 ∧ ∀ j < i, ul g k j < ul g k i
    refine ⟨fun i hi j hj e => ?_,image_subset_iff.2 fun i hi => mem_range.2 (f i (mem_range.1 hi)).1⟩
    --> i : ℕ;  hi : i ∈ ↑(range 6);  j : ℕ;  hj : j ∈ ↑(range 6);  e : ul g k i = ul g k j  ⊢ i = j
    have := (f i (by simpa using hi)).2 j
    --> this : j < i → ul g k j < ul g k i
    have := (f j (by simpa using hj)).2 i
    --> this : i < j → ul g k i < ul g k j
    omega
  have sec : ∑ k ∈ range (uD g),uv g k • basis (DA g k) ∈ sector 52 (·%2) 3 3 := Submodule.sum_mem _ fun k hk => Submodule.smul_mem _ _ (by
    --> k : ℕ;  hk : k ∈ range (uD g)  ⊢ basis (DA g k) ∈ sector 52 (fun x => x % 2) 3 3
    have f := (h.2.1 g hg k (mem_range.1 hk)).2
    --> f : (∑ i ∈ range 6, if ul g k i % 2 = 0 then 1 else 0) = 3 ∧ (∑ i ∈ range 6, if ul g k i % 2 = 1 then 1 else 0) = 3
    refine basis_mem ⟨(gd hk).sub,card_image_of_injOn (gd hk).inj,?_⟩
    --> ⊢ #({p ∈ DA g k | p % 2 = 0}) = 3 ∧ #({p ∈ DA g k | p % 2 = 1}) = 3
    simpa only [card_filter,DA,sum_image (gd hk).inj] using f)
  have key {B c h1 h2} (E : Elements (N:=6) B c h1 h2) (H : ℕ → ℕ → ℝ) (G : ℕ → ℕ → ℕ → ℕ → ℝ) (e1 : ∀ p q,h1 (ob g p) (ob g q)=H p q)
      (e2 : ∀ p q,∀ r<52,∀ s<52,h2 (ob g (p/2)*ob g (q/2)) (ob g (r/2)*ob g (s/2))=G p q r s) :
      B (wv g) (wv g)=c*uN g+quad (uD g) (fun k l => X1 g k l fun p q => if p%2=q%2 then (H : ℕ → ℕ → ℝ) (p/2) (q/2) else 0) (uv g)+1/2*quad (uD g) (fun k l => X2 g k l G) (uv g) := by
    rw [wv,element_wave E so rfl sec sec,element_sum,show uN g=quad (uD g) (fun k l => if umiss g k l=0 ∧ umiss g l k=0 then 1 else 0) (uv g) from rfl,← quad_mul,← quad_mul,← quad_add,← quad_add]
    --> ⊢ ∑ i ∈ range (uD g), ∑ j ∈ range (uD g), uv g i * element 52 (fun x => x % 2) c (fun p q => h1 (ob g (p / 2)) (ob g (q / 2))) (fun p q r s => h2 (ob g (p / 2) * ob g (q / 2)) (ob g (r / 2) * ob g (s / 2))) (basis (DA g i)) (basis (DA g j)) * uv g j = quad (uD g) (fun i j => ((c * if umiss g i j = 0 ∧ umiss g j i = 0 then 1 else 0) + X1 g i j …) + 1 / 2 * X2 g i j G) (uv g)
    refine quad_cg (fun k hk l hl => ?_) fun _ _ => rfl
    --> k : ℕ;  hk : k < uD g;  l : ℕ;  hl : l < uD g
    --> ⊢ element 52 (fun x => x % 2) c … … (basis (DA g k)) (basis (DA g l)) = ((c * if umiss g k l = 0 ∧ umiss g l k = 0 then 1 else 0) + X1 g k l …) + 1 / 2 * X2 g k l G
    have a := gd (mem_range.2 hk)
    --> a : Gd g k
    have b := gd (mem_range.2 hl)
    --> b : Gd g l
    rw [← el0 a b,← el1 a b,← el2 a b,element,one_div_mul_eq_div]; simp only [e1]
    refine congrArg _ (congrArg (·/2) (sum_congr rfl fun p _ => sum_congr rfl fun q _ => sum_congr rfl fun r hr => sum_congr rfl fun s hs => ?_))
    --> p : ℕ;  x✝¹ : p ∈ range 52;  q : ℕ;  x✝ : q ∈ range 52;  r : ℕ;  hr : r ∈ range 52;  s : ℕ
    --> hs : s ∈ range 52
    --> ⊢ (if p % 2 = q % 2 ∧ r % 2 = s % 2 then … else 0) * ((dot 52) ((ann r) ((ann p) (basis (DA g k))))) ((ann s) ((ann q) (basis (DA g l)))) = (if p % 2 = q % 2 ∧ r % 2 = s % 2 then G p q r s else 0) * ((dot 52) ((ann r) ((ann p) (basis (DA g k))))) ((ann s) ((ann q) (basis (DA g l))))
    rw [e2 p q r (mem_range.1 hr) s (mem_range.1 hs)]
  refine ⟨trial_wave so,?_,?_,?_⟩
  --> ⊢ ∫ (x : Config 6), wv g x * wv g x = uN g
  · simpa [X1,X2,x2,quad] using key elements_overlap (fun _ _ => 0) (fun _ _ _ _ => 0) (fun _ _ => rfl) fun _ _ _ _ _ _ => rfl
  --> ⊢ form S0 (wv g) (wv g) = u1 g 0
  · have E := elements_form (S:=S0) (c:=0) (v:=fun _ => 0) (w:=fun _ _ => 0) (fun _ => rfl) {eq := by simp [S0],symm := by simp}
    --> E : Elements (form S0) 0 (form₁ fun x => 0) fun ρ σ => ∫ (y : Space) (z : Space), ρ y * σ z * 0
    rw [key E (uh g 0) (fun _ _ _ _ => 0) (fun p q => by
      --> p q : ℕ  ⊢ form₁ (fun x => 0) (ob g p) (ob g q) = uh g 0 p q
      rw [ob,E.one_combine fun _ _ => ch_t _]; simp (disch := fun_prop) only [form_ch]; simp [uh,uh0]) (by simp)]
    --> ⊢ 0 * uN g + quad (uD g) (fun k l => X1 g k l fun p q => if p % 2 = q % 2 then uh g 0 (p / 2) (q / 2) else 0) (uv g) + 1 / 2 * quad (uD g) (fun k l => X2 g k l fun x x_1 x_2 x_3 => 0) (uv g) = u1 g 0
    rw [show quad (uD g) (fun k l => X2 g k l fun _ _ _ _ => 0) (uv g)=0 by simp [quad,X2,x2],mul_zero,zero_mul,add_zero,zero_add]; /-> ⊢ quad (uD g) (fun k l => X1 g k l fun p q => if p % 2 = q % 2 then uh g 0 (p / 2) (q / 2) else 0) (uv g) = u1 g 0 -/ rfl
  --> ⊢ form (molecule 6 3 (dilated (ut g) nuclei)) (wv g) (wv g) = nrep (ut g) * uN g + u1 g 1 + u2 g / 2
  · have E := elements_molecule 6 3 (dilated (ut g) nuclei)
    --> E : Elements (form (molecule 6 3 (dilated (ut g) nuclei))) (nuclearRepulsion (dilated (ut g) nuclei)) (form₁ fun y => -(List.map (fun n => n.1 / ‖y - n.2‖) (dilated (ut g) nuclei)).sum) fun ρ σ => ∫ (y : Space) (z : Space), ρ y * σ z / ‖y - z‖
    rw [key E (uh g 1) (fun p q r s => tr4 70 (uU g) (et kerC fun p => 1536+70*g+p) (p/2) (q/2) (r/2) (s/2)),nrep_eq,one_div_mul_eq_div]
    --> ⊢ nrep (ut g) * uN g + quad (uD g) (fun k l => X1 g k l fun p q => if p % 2 = q % 2 then uh g 1 (p / 2) (q / 2) else 0) (uv g) + quad (uD g) (fun k l => X2 g k l fun p q r s => tr4 70 (uU g) (et kerC fun p => 1536 + 70 * g + p) (p / 2) (q / 2) (r / 2) (s / 2)) (uv g) / 2 = …
    · rfl
    --> ⊢ ∀ (p q : ℕ), form₁ (fun y => -(List.map (fun n => n.1 / ‖y - n.2‖) (dilated (ut g) nuclei)).sum) (ob g p) (ob g q) = uh g 1 p q
    · intro p q
      --> p q : ℕ
      rw [ob,E.one_combine fun _ _ => ch_t _]
      --> ⊢ ∑ p_1 ∈ range 70, ∑ q_1 ∈ range 70, uU g p p_1 * form₁ … (ch (1536 + 70 * g + p_1)) (ch (1536 + 70 * g + q_1)) * uU g q q_1 = uh g 1 p q
      have e (y : Space) : -((dilated (ut g) nuclei).map fun n => n.1/‖y-n.2‖).sum= -4*(1/‖y-nu (ut g) 0‖)+ -1*(1/‖y-nu (ut g) 1‖)+ -2*(1/‖y-nu (ut g) 2‖) := by simp [dil_eq]; /-> ⊢ -(2 / ‖y - nu (ut g) 2‖) + -‖y - nu (ut g) 1‖⁻¹ + -(4 / ‖y - nu (ut g) 0‖) = -(4 * ‖y - nu (ut g) 0‖⁻¹) + -‖y - nu (ut g) 1‖⁻¹ + -(2 * ‖y - nu (ut g) 2‖⁻¹) -/ ring
      refine sum_congr rfl fun i _ => sum_congr rfl fun j _ => ?_
      --> i : ℕ;  x✝¹ : i ∈ range 70;  j : ℕ;  x✝ : j ∈ range 70
      --> ⊢ uU g p i * form₁ … (ch (1536 + 70 * g + i)) (ch (1536 + 70 * g + j)) * uU g q j = uU g p i * uh0 g 1 i j * uU g q j
      simp (disch := fun_prop) only [e,form_ch,add_mul,mul_assoc,integral_add,integral_const_mul,iV_eq]
      simp [uh0,uV,nu,-mul_eq_mul_left_iff,-mul_eq_mul_right_iff]; ring
    --> ⊢ ∀ (p q r : ℕ), r < 52 → ∀ s < 52, ∫ (y : Space) (z : Space), (ob g (p / 2) * ob g (q / 2)) y * (ob g (r / 2) * ob g (s / 2)) z / ‖y - z‖ = tr4 70 (uU g) (et kerC fun p => 1536 + 70 * g + p) (p / 2) (q / 2) (r / 2) (s / 2)
    · intro p q r hr s hs
      --> p q r : ℕ;  hr : r < 52;  s : ℕ;  hs : s < 52
      rw [← tr4_eq hA (by fun_prop) EI_C (by omega) _ _ _ _ (by omega) (by omega)]
      --> ⊢ … = EI (fun x => 1 / ‖x‖) (cb 70 (uU g) (fun i => ch (1536 + 70 * g + i)) (p / 2)) (cb 70 (uU g) (fun i => ch (1536 + 70 * g + i)) (q / 2)) (cb 70 (uU g) (fun i => ch (1536 + 70 * g + i)) (r / 2)) (cb 70 (uU g) (fun i => ch (1536 + 70 * g + i)) (s / 2))
      simp only [EI,mul_one_div]; /-> ⊢ … = ∫ (x : Space) (y : Space), cb 70 (uU g) (fun i => ch (1536 + 70 * g + i)) (p / 2) x * cb 70 (uU g) (fun i => ch (1536 + 70 * g + i)) (q / 2) x * (cb 70 (uU g) (fun i => ch (1536 + 70 * g + i)) (r / 2) y * cb 70 (uU g) (fun i => ch (1536 + 70 * g + i)) (s / 2) y) / ‖x - y‖ -/ rfl
lemma scal {ψ : Config 6 → ℝ} (T : Trial ψ) (P : Pauli 3 ψ) {t u E : ℝ} (hu : 0<u)
    (h : u^2*form S0 ψ ψ+u*(form (molecule 6 3 (dilated (u*t) nuclei)) ψ ψ-form S0 ψ ψ)<E*∫ x,ψ x*ψ x) : curve t<E := by
  have u0 := hu.ne'
  --> u0 : u ≠ 0
  have T' : Trial fun x => ψ (u • x) := T.comp (by fun_prop (disch := assumption))
  have R (t) := regular_molecule 6 3 (dilated t nuclei)
  --> R : ∀ (t : ℝ), Regular (molecule 6 3 (dilated t nuclei))
  refine (R t).groundEnergy_lt ((smoothable_pauli 3).admits T' fun i j a b x => P i j a b (u • x)) ?_
  --> ⊢ ((molecule 6 3 (dilated t nuclei)).energy fun x => ψ (u • x)) < E * ∫ (x : Config 6), ψ (u • x) ^ 2
  rw [form_self,form_self,energy_eq (R _).weight T,energy_eq (S:=S0) (by simp only [S0]; fun_prop) T] at h
  --> h : u ^ 2 * (∑ i, (∫ (x : Config 6), gradSqOf i ψ x) / (2 * S0.mass i) + ∫ (x : Fin 6 → Space), S0.potential x * ψ x ^ 2) + u * ((∑ i, (∫ (x : Config 6), gradSqOf i ψ x) / (2 * ….mass i) + ∫ (x : Fin 6 → Space), (molecule 6 3 (dilated (u * t) nuclei)).potential x * ψ x ^ 2) - (∑ i, (∫ (x : Config 6), gradSqOf i ψ x) / (2 * S0.mass i) + ∫ (x : Fin 6 → Space), S0.potential x * ψ x ^ 2)) < E * ∫ (x : Config 6), ψ x * ψ x
  rw [energy_eq (R _).weight T']
  --> ⊢ ∑ i, (∫ (x : Config 6), gradSqOf i (fun x => ψ (u • x)) x) / (2 * (molecule 6 3 (dilated t nuclei)).mass i) + ∫ (x : Fin 6 → Space), (molecule 6 3 (dilated t nuclei)).potential x * ψ (u • x) ^ 2 < E * ∫ (x : Config 6), ψ (u • x) ^ 2
  have a (i x) : gradSqOf i (fun x => ψ (u • x)) x=u^2*gradSqOf i ψ (u • x) := by
    simp [gradSqOf,pd,fderiv_comp_smul,mul_pow,mul_sum]
  have b (x : Config 6) : (molecule 6 3 (dilated t nuclei)).potential x=u*(molecule 6 3 (dilated (u*t) nuclei)).potential (u • x) := by
    have e (a b : ℝ) : u*(a/(u*b))=a/b := by rw [← mul_div_assoc,mul_div_mul_left _ _ u0]
    simp only [molecule,coulomb,dilated,nuclei,List.map,List.sum_cons,List.sum_nil,nuclearRepulsion,Pi.smul_apply,mul_smul,← smul_sub,norm_smul u,norm_of_nonneg hu.le,mul_add,mul_sum,mul_sub,e,mul_zero]
  have c (f : Config 6 → ℝ) := Measure.integral_comp_smul_of_nonneg volume f u (hR:=hu.le)
  --> c : ∀ (f : Config 6 → ℝ), ∫ (x : Config 6), f (u • x) = (u ^ Module.finrank ℝ (Config 6))⁻¹ • ∫ (x : Config 6), f x
  simp only [a,b,mul_assoc,integral_const_mul,c (gradSqOf _ ψ),c fun x => ψ x^2,c fun x => (molecule 6 3 (dilated (u*t) nuclei)).potential x*ψ x^2,smul_eq_mul]
  --> ⊢ ∑ x, u ^ 2 * ((u ^ Module.finrank ℝ (Config 6))⁻¹ * ∫ (x_1 : Config 6), gradSqOf x ψ x_1) / (2 * … x) + u * ((u ^ Module.finrank ℝ (Config 6))⁻¹ * ∫ (x : Config 6), (molecule 6 3 (dilated (u * t) nuclei)).potential x * ψ x ^ 2) < E * ((u ^ Module.finrank ℝ (Config 6))⁻¹ * ∫ (x : Config 6), ψ x ^ 2)
  have m (t i) : (molecule 6 3 (dilated t nuclei)).mass i=1 := rfl
  simp only [m,S0,zero_mul,integral_zero,← sq,← sum_div,← mul_sum] at h ⊢
  --> h : u ^ 2 * ((∑ i, ∫ (x : Config 6), gradSqOf i ψ x) / (2 * 1) + 0) + u * (((∑ i, ∫ (x : Config 6), gradSqOf i ψ x) / (2 * 1) + …) - ((∑ i, ∫ (x : Config 6), gradSqOf i ψ x) / (2 * 1) + 0)) < E * ∫ (x : Config 6), ψ x ^ 2
  --> ⊢ u ^ 2 * ((u ^ Module.finrank ℝ (Config 6))⁻¹ * ∑ i, ∫ (x : Config 6), gradSqOf i ψ x) / (2 * 1) + … < …
  linarith [mul_lt_mul_of_pos_left h (show 0<(u^Module.finrank ℝ (Config 6))⁻¹ by positivity)]
lemma upper (hA : A.Facts) (h : U.Facts) {t : ℝ} (ht : t ∈ Set.Icc 0.83 1.2) : curve t≤ -17.8085 := by
  have t0 : 0<t := by linarith [ht.1]
  suffices k : ∀ n≤6,t≤ue n → curve t≤ -17.8085 from k 6 le_rfl (ht.2.trans h.2.2.2.1.2)
  intro n
  --> n : ℕ  ⊢ n ≤ 6 → t ≤ ue n → curve t ≤ -17.8085
  induction n with
  --> ⊢ 0 ≤ 6 → t ≤ ue 0 → curve t ≤ -17.8085
  | zero => intro _ k; /-> a✝ : 0 ≤ 6;  k : t ≤ ue 0 -/ linarith [ht.1,h.2.2.2.1.1]
  | succ g ih =>
    --> g : ℕ;  ih : g ≤ 6 → t ≤ ue g → curve t ≤ -17.8085  ⊢ g + 1 ≤ 6 → t ≤ ue (g + 1) → curve t ≤ -17.8085
    intro hg k
    --> hg : g + 1 ≤ 6;  k : t ≤ ue (g + 1)
    rcases le_total t (ue g) with l|l
    --> l : t ≤ ue g
    · exact ih (by omega) l
    --> l : ue g ≤ t
    obtain ⟨T,a,b,c⟩ := wv_ok hA h hg
    --> T : Trial (wv g);  a : ∫ (x : Config 6), wv g x * wv g x = uN g;  b : form S0 (wv g) (wv g) = u1 g 0
    --> c : form (molecule 6 3 (dilated (ut g) nuclei)) (wv g) (wv g) = nrep (ut g) * uN g + u1 g 1 + u2 g / 2
    obtain ⟨p,q,-⟩ := h.1 g hg
    --> p : 0 < ut g;  q : 0 < ue g
    obtain ⟨x,y,z⟩ := h.2.2.1 g hg
    --> x : 0 ≤ u1 g 0;  y : uE g (ut g / ue g) < -17.8085 * uN g
    --> z : uE g (ut g / ue (g + 1)) < -17.8085 * uN g
    refine (scal T pauli_wave (div_pos p t0) ?_).le
    --> ⊢ (ut g / t) ^ 2 * form S0 (wv g) (wv g) + ut g / t * (form (molecule 6 3 (dilated (ut g / t * t) nuclei)) (wv g) (wv g) - form S0 (wv g) (wv g)) < -17.8085 * ∫ (x : Config 6), wv g x * wv g x
    rw [div_mul_cancel₀ _ t0.ne',a,b,c]
    --> ⊢ (ut g / t) ^ 2 * u1 g 0 + ut g / t * (nrep (ut g) * uN g + u1 g 1 + u2 g / 2 - u1 g 0) < -17.8085 * uN g
    have i := div_le_div_of_nonneg_left p.le t0 k
    --> i : ut g / ue (g + 1) ≤ ut g / t
    have j := div_le_div_of_nonneg_left p.le q l
    --> j : ut g / t ≤ ut g / ue g
    have cv (a b u T V E : ℝ) (i : a≤u) (j : u≤b) (x : 0≤T) (y : b^2*T+b*V<E) (z : a^2*T+a*V<E) : u^2*T+u*V<E := by
      rcases le_total 0 (2*u*T+V) with s|s
      --> s : 0 ≤ 2 * u * T + V
      · linarith [mul_nonneg s (sub_nonneg.2 j),mul_nonneg x (sq_nonneg (b-u))]
      --> s : 2 * u * T + V ≤ 0
      · linarith [mul_nonneg (neg_nonneg.2 s) (sub_nonneg.2 i),mul_nonneg x (sq_nonneg (a-u))]
    exact cv _ _ _ _ _ _ i j x y z
end
end

-- Module Main
def Main.Facts : Prop :=
  ((-(18.04129 : ℝ)) ≤ ((((Numerics.«cst» - (3.18 : ℝ)) - Numerics.«Y0») - ((6 : ℝ) * (Numerics.«nuv»))))) ∧
  True
theorem Facts.A (h : _root_.Facts) : A.Facts :=
  ⟨h.1, trivial⟩
theorem Facts.O (h : _root_.Facts) : O.Facts := …  -- left out, as it's much like another proof
theorem Facts.L (h : _root_.Facts) : L.Facts := …  -- left out, as it's much like another proof
theorem Facts.U (h : _root_.Facts) : U.Facts :=
  ⟨h.2.2.2.2.2.2.2.2.2.2.2.2.2.2.2.2.2.2.2.1, h.2.2.2.2.2.2.2.2.2.2.2.2.2.2.2.2.2.2.2.2.1, h.2.2.2.2.2.2.2.2.2.2.2.2.2.2.2.2.2.2.2.2.2.1, h.2.2.2.2.2.2.2.2.2.2.2.2.2.2.2.2.2.2.2.2.2.2.1, trivial⟩
theorem Facts.Main (h : _root_.Facts) : Main.Facts :=
  ⟨h.2.2.2.2.2.2.2.2.2.2.2.2.2.2.2.2.2.2.2.2.2.2.2.1, trivial⟩
section
theorem main : Facts → Claim (-18.04129) ∧ ¬Claim (-17.808499) := by
  intro h
  --> h : Facts
  have m : curve 0.83 ∈ curve '' Set.Icc 0.83 1.2 := ⟨0.83,by norm_num,rfl⟩
  have u : ∀ x ∈ curve '' Set.Icc 0.83 1.2,x≤ -17.8085 := by rintro _ ⟨t,ht,rfl⟩; /-> t : ℝ;  ht : t ∈ Set.Icc 0.83 1.2  ⊢ curve t ≤ -17.8085 -/ exact upper h.A h.U ht
  refine ⟨(h.Main.1.trans (lower h.A h.O h.L)).trans (le_csSup ⟨_,u⟩ m),fun k => ?_⟩
  --> k : Claim (-17.808499)  ⊢ False
  have := le_trans k (csSup_le ⟨_,m⟩ u)
  --> this : -17.808499 ≤ -17.8085
  norm_num at this
end
```
